# Hydrogen peroxide: a lower bound proved in Lean

## Problem

I want a rigorous lower bound on the ground-state energy of hydrogen peroxide H₂O₂ at its equilibrium geometry, with an O–O bond of 2.745 bohr, O–H bonds of 1.817 bohr and a twist of 112.5 degrees. The Hamiltonian is the nonrelativistic Coulomb one, with fixed point nuclei, and the energy includes their repulsion. The known value is -151.564 hartree.

## Result

The exact value is at least -155.656. That is below the reference value by 2.7% of that value's size.

## The claim in Lean 4

```lean
import Mathlib

open MeasureTheory

abbrev Space := EuclideanSpace ℝ (Fin 3)

/-- The Coulomb energy of electrons at `x`, among nuclei given as (charge, position). -/
noncomputable def potential {N : ℕ} (nuclei : List (ℝ × Space)) (x : Fin N → Space) : ℝ :=
  ∑ i, ((∑ j ∈ Finset.Iio i, 1 / ‖x i - x j‖) - (nuclei.map fun n => n.1 / ‖x i - n.2‖).sum)

noncomputable def kinetic {N : ℕ} (ψ : (Fin N → Space) → ℝ) (x : Fin N → Space) : ℝ :=
  ∑ i, ∑ k, fderiv ℝ ψ x (Pi.single i (EuclideanSpace.single k 1)) ^ 2 / 2

/-- Every state of `N` electrons, of which the first `up` have spin up, has energy at least `E`. -/
def EnergyAtLeast (N up : ℕ) (nuclei : List (ℝ × Space)) (E : ℝ) : Prop :=
  ∀ ψ : (Fin N → Space) → ℝ, ContDiff ℝ (⊤ : ℕ∞) ψ → HasCompactSupport ψ →
    (∀ i j : Fin N, i ≠ j → (i.val < up ↔ j.val < up) → ∀ x, ψ (x ∘ Equiv.swap i j) = -ψ x) →
    E * ∫ x, ψ x ^ 2 ≤ ∫ x, (kinetic ψ x + potential nuclei x * ψ x ^ 2)

/-- The Coulomb repulsion of the nuclei, with each pair counted once. -/
noncomputable def nuclearRepulsion : List (ℝ × Space) → ℝ
  | [] => 0
  | n :: rest => (rest.map fun m => n.1 * m.1 / ‖n.2 - m.2‖).sum + nuclearRepulsion rest

/-- The electrons' energy plus the nuclei's repulsion is at least `E` in every state. -/
def TotalEnergyAtLeast (N up : ℕ) (nuclei : List (ℝ × Space)) (E : ℝ) : Prop :=
  EnergyAtLeast N up nuclei (E - nuclearRepulsion nuclei)

def Claim (bound : ℝ) : Prop :=
  TotalEnergyAtLeast 18 9
    [(8, !₂[0, 1.3723, 0]), (8, !₂[0, -1.3723, 0]), (1, !₂[1.4882, 1.6879, 0.9944]),
      (1, !₂[-1.4882, -1.6879, 0.9944])] bound
```

## Numerical facts

These assertions were checked in ball arithmetic. The proof assumes them, as the proposition `Facts` about exact real numbers, with their definitions in the namespace `Numerics`. A body of `...` stands for an array in the certificate.

```python
# Certificate for a lower bound on the energy of H2O2.  See the header of Solution.lean.
bits = 116
def rh() -> Nat: ...
def h() -> Nat: ...
def nO() -> Nat: ...
def nH() -> Nat: ...
def nV() -> Nat: ...
def nG() -> Nat: ...
def nN() -> Nat: ...
def np() -> Nat: ...
def w0() -> Nat: ...
def nw() -> Nat: ...
def nv() -> Nat: ...
def no() -> Nat: ...
def nf() -> Nat: ...
def nl() -> Nat: ...
def nu() -> Nat: ...
def nb() -> Nat: ...
def hmax() -> Nat: ...
def n1() -> Nat: ...
def n2() -> Nat: ...
def kmax() -> Nat: ...
def fi(i: Nat) -> Nat: ...
def nz0() -> Nat: ...
def rk(w: Nat) -> Nat: ...
def blk(x: Nat) -> Nat: ...
def loc(x: Nat) -> Nat: ...
def mem(k: Nat, i: Nat) -> Nat: ...
def hz(k: Nat) -> Nat: ...
def yn(j: Nat) -> Nat: ...
def yid(j: Nat, e: Nat) -> Nat: ...
def nodes(w: Nat) -> Nat: ...
def child(w: Nat, i: Nat) -> Nat: ...
def mult(w: Nat) -> Nat: ...
def L0(x: Nat, k: Nat) -> Nat: ...
def L1(x: Nat, k: Nat) -> Nat: ...
def L2(x: Nat, k: Nat) -> Nat: ...
def L3(x: Nat, k: Nat) -> Nat: ...
def kap() -> Real: ...
def kap1() -> Real: ...
def th1() -> Real: ...
def eps() -> Real: ...
def Del() -> Real: ...
def u0() -> Real: ...
def x3() -> Real: ...
def qU() -> Real: ...
def qO() -> Real: ...
def dU() -> Real: ...
def dO() -> Real: ...
def dM() -> Real: ...
def st1() -> Real: ...
def st2() -> Real: ...
def dv() -> Nat: ...
def ls(i: Nat) -> Real: ...
def cx(i: Nat, k: Nat) -> Real: ...
def nc(i: Nat) -> Real: ...
def cinf(w: Nat) -> Real: ...
def cc(i: Nat) -> Real: ...
def uc(k: Nat) -> Real: ...
def lu(k: Nat) -> Real: ...
def kc(l: Nat) -> Real: ...
def lk(l: Nat) -> Real: ...
def FLd(l: Nat, b: Nat, i: Nat) -> Real: ...
def C(a: Nat, i: Nat) -> Real: ...
def Xd(w: Nat, a: Nat, c: Nat) -> Real: ...
def vd(s: Nat, i: Nat, e: Nat) -> Real: ...
def od(s: Nat, i: Nat, e: Nat) -> Real: ...
def yc(s: Nat, j: Nat, e: Nat) -> Real: ...
def box(w: Nat, i: Nat, k: Nat) -> Real: ...
r = 2*rh()
m = r*r
npi = -pi
tau = 1/2-72*eps()
def nz(a: Nat) -> Nat:
    return min(h(),nz0()+a//2)
def tri(i: Nat) -> Nat:
    return i*(i+1)//2
def tr(i: Nat, j: Nat) -> Nat:
    return tri(max(i,j))+min(i,j)
nt = np()+nN()+nw()+nf()*(2*h())
nS = tri(2*h())
@table(tri(max(max(m+1,nS),nt)))
def ti(u: Nat) -> Nat:
    return 0 if u==0 else (ti(u-1)+1 if tri(ti(u-1)+1)<=u else ti(u-1))
def tj(u: Nat) -> Nat:
    return u-tri(ti(u))
def pm(s: Nat, a: Real, b: Real) -> Real:
    return a+b if s%2==0 else a-b
def sg(s: Nat) -> Real:
    return real(1) if s%2==0 else -1
def sq(x: Real) -> Real:
    return x*x
def dd(x: Real, y: Real, z: Real) -> Real:
    return x*x+y*y+z*z
def gs(s: Real, e: Real) -> Real:
    return exp(e/s)/(s*sqrt(s))
def ng(s: Real, d: Real) -> Real:
    return gs(s,npi*d)
def lp(s: Real, d: Real) -> Real:
    return kap()+tau*(pi/s)*(6-4*(pi/s)*d)

# Gaussians of unit charge.  Number 2i+1 is the image of number 2i under the twofold rotation.
def hx(i: Nat) -> Real:
    return 0 if i<nO() else 1.4882 if i<nO()+nH() else cx(i,0)
def hy(i: Nat) -> Real:
    return 1.3723 if i<nO() else 1.6879 if i<nO()+nH() else cx(i,1)
def hh(i: Nat) -> Real:
    return 0 if i<nO() else 0.9944 if i<nO()+nH() else cx(i,2)
@table(2*np())
def ps(p: Nat) -> Real:
    return exp(ls(p//2))
@table(2*np())
def px(p: Nat) -> Real:
    return sg(p)*hx(p//2)
@table(2*np())
def py(p: Nat) -> Real:
    return sg(p)*hy(p//2)
@table(2*np())
def pz(p: Nat) -> Real:
    return hh(p//2)
def pd(p: Nat, q: Nat) -> Real:
    return dd(px(p)-px(q),py(p)-py(q),pz(p)-pz(q))
# The weight, width and centre of a Gaussian, and of a product of two.
def one(p: Nat, k: Nat) -> Real:
    return 1 if k==0 else ps(p) if k==1 else px(p) if k==2 else py(p) if k==3 else pz(p)
def two(p: Nat, q: Nat, k: Nat) -> Real:
    s = ps(p)+ps(q)
    return ng(s,pd(p,q)) if k==0 else ps(p)*ps(q)/s if k==1 else ps(q)/s*one(p,k)+ps(p)/s*one(q,k)

# Radial inequalities: 1/r from above at O (0) and H (1), and u (1/r - K + Del) >= 1 with u (2) and -K (3).
def rn(w: Nat) -> Nat:
    return nO() if w==0 else nH() if w==1 else nu() if w==2 else nl()
@table(nu())
def us(k: Nat) -> Real:
    return exp(lu(k))
@table(nl())
def ks(l: Nat) -> Real:
    return exp(lk(l))
def rc(w: Nat, k: Nat) -> Real:
    return nc(k) if w==0 else nc(nO()+k) if w==1 else uc(k) if w==2 else -kc(k)
def rs(w: Nat, k: Nat) -> Real:
    return ps(2*k) if w==0 else ps(2*(nO()+k)) if w==1 else us(k) if w==2 else ks(k)+ks(k)
def rf(w: Nat, d: Real) -> Real:
    return sum(rc(w,k)*ng(rs(w,k),d) for k in range(rn(w)))
def term(c: Real, s: Real, d: Real, e: Real) -> Real:
    return c*ng(s,e) if c<0 else c*(ng(s,d)*(1+npi*(e-d)/s))
def rg(w: Nat, d: Real, e: Real) -> Real:
    return sum(term(rc(w,k),rs(w,k),d,e) for k in range(rn(w)))
def rt(w: Nat, d: Real) -> Real:
    return sum(min(rc(w,k),0)*ng(rs(w,k),d) for k in range(rn(w)))
def rlo(w: Nat, d: Real, e: Real) -> Real:
    return min(rf(w,d),rg(w,d,e))
def g1(i: Nat) -> Real:
    return eps()*exp(i*st1())
def g2(i: Nat) -> Real:
    return abs((exp((i+30*(i-1200000))*st2())-1)/20)
assert 0<eps()
assert all(0<=cinf(w) and all(0<=rc(w,k) for k in range(rn(w))) and 1/g1(n1())<=cinf(w) and all(1/g1(i)<=eps()/sq(g1(i+1))+cinf(w)+rf(w,sq(g1(i))) and 1/g1(i+1)<=eps()/sq(g1(i+1))+cinf(w)+rg(w,sq(g1(i)),sq(g1(i+1))) for i in range(n1())) for w in range(2))
def wlo(d: Real, y: Real) -> Real:
    return 1/y+Del()+min(rf(3,d)+(y**2-d)/(2*y**3),rg(3,d,y**2))
def both(a: Real, b: Real) -> Real:
    return min(a,a*b-1)
assert 0<both(u0()+rt(2,sq(g2(n2()))),Del()+rt(3,sq(g2(n2()))))
assert all(0<both(u0()+rlo(2,sq(g2(i)),sq(g2(i+1))),wlo(sq(g2(i)),g2(i+1))) for i in range(n2()))

# Exact dot products of integer vectors, with two entries in each word.
def sd(a: Nat, b: Nat) -> Nat:
    d = a+b-2*min(a,b)
    return d*d
def d2(a: Nat, b: Nat) -> Nat:
    x = a//4294967296+b//4294967296-2*min(a//4294967296,b//4294967296)
    y = a%4294967296+b%4294967296-2*min(a%4294967296,b%4294967296)
    return x*x+y*y
def d0(a: Nat) -> Nat:
    return sd(a//4294967296,2147483648)+sd(a%4294967296,2147483648)
def vl(a: Nat, i: Nat) -> Real:
    return real(a//4294967296 if i%2==0 else a%4294967296)-2147483648
def dot(a: Nat, b: Nat, d: Nat) -> Real:
    return real(a+b)-d

# Multipliers of the G singlet (0), long-range mode (1), G triplet (2) and Q (3) conditions.
@table(m+1)
def cls(x: Nat) -> Nat:
    return (x//r+x%r)%2
def Lu(w: Nat, x: Nat, k: Nat) -> Nat:
    return L1(x,k) if w==1 else L3(x,k) if w==3 else 2147483648+mult(w)*(L0(x,k) if w==0 else L2(x,k))-mult(w)*32896
@table(4,m+1,kmax())
def LP(w: Nat, x: Nat, j: Nat) -> Nat:
    return Lu(w,x,2*j)*4294967296+Lu(w,x,2*j+1) if j<rk(w) else 0
@table(4,m+1)
def LN(w: Nat, x: Nat) -> Nat:
    return sum(d0(LP(w,x,j)) for j in range(rk(w)))
km = kmax()
@table(4*(m+1)*km)
def LF(u: Nat) -> Nat:
    return LP(u//km//(m+1),u//km%(m+1),u%km)
def LDf(x: Nat, y: Nat, n: Nat) -> Nat:
    a = x
    b = y
    return sum(d2(LF(a+l),LF(b+l)) for l in range(n))
def LDs(w: Nat, x: Nat, y: Nat) -> Nat:
    return LDf((w*(m+1)+x)*km,(w*(m+1)+y)*km,rk(w)) if x<m+1 and y<m+1 and rk(w)<=km else sum(d2(LP(w,x,j),LP(w,y,j)) for j in range(rk(w)))
@table(4,tri(m+1))
def LD(w: Nat, u: Nat) -> Nat:
    x = ti(u)
    y = tj(u)
    return LDs(w,x,y) if cls(x)==cls(y) else 0
qL = 1/67108864
qL2 = qL*qL/2
def LV(w: Nat, b: Nat, x: Nat) -> Real:
    return qL*vl(LP(w,x,b//2//2),b//2) if cls(x)==b%2 else 0
def A(w: Nat, x: Nat, y: Nat) -> Real:
    return qL2*dot(LN(w,x),LN(w,y),LD(w,tr(x,y)))

# The modes of the long-range kernel K.
nm = 2*(2*rk(1))
def FL(l: Nat, b: Nat, i: Nat) -> Real:
    return FLd(l,b,i) if ks(l)<ps(2*fi(i)) else 0
def fs(l: Nat, i: Nat) -> Real:
    return ps(2*fi(i))-ks(l) if ks(l)<ps(2*fi(i)) else 1
@table(nm,nf())
def FC(b: Nat, i: Nat) -> Real:
    return sum(FL(l,b,i) for l in range(nl()))
def so(s: Nat, w: Real, i: Nat, j: Nat) -> Real:
    return 2*pm(s,ng(w,pd(2*i,2*j)),ng(w,pd(2*i,2*j+1)))
def FG(l: Nat, b: Nat, c: Nat) -> Real:
    return sum(FL(l,b,i)*(FL(l,c,j)*(so(b,fs(l,i)+fs(l,j),fi(i),fi(j)) if b%2==c%2 else 0)) for i in range(nf()) for j in range(nf()))
assert all(0<kc(l) for l in range(nl()))
assert psd(nm,lambda b,c: (real(2) if b==c else 0)-sum(FG(l,b,c)/kc(l) for l in range(nl())))
assert all(LV(1,b,p*r+q)==-LV(1,b,q*r+p) for b in range(nm) for p in range(r) for q in range(r))
assert all(fi(i)<nV() or LV(1,b,m)*FC(b,i)==0 for b in range(nm) for i in range(nf()))
@table(nG())
def vc(k: Nat) -> Real:
    return (-8*nc(k) if k<nO() else -nc(k) if k<nO()+nH() else 0)-sum(LV(1,b,m)*FC(b,i) if fi(i)==k else 0 for b in range(nm) for i in range(nf()))
assert nO()+nH()<=nV() and nV()<=nG() and nG()+h()<=nN() and w0()+nw()<=nN() and 0<np() 

# A cover of the potential by Gaussians (0) that needs only part of the kinetic energy (1), checked on octrees.
@table(2,2*nG())
def pc(w: Nat, p: Nat) -> Real:
    return (cc(p//2)+(vc(p//2) if p//2<nV() else 0) if w==0 else -(cc(p//2)*(ps(p)/(2*pi))))/(ps(p)*sqrt(ps(p)))
def p0(w: Nat) -> Real:
    return kap1() if w==0 else th1()*tau
@table(2*nG())
def pa(p: Nat) -> Real:
    return pi/ps(p)
@table(2,2*nG())
def far(w: Nat, p: Nat) -> Real:
    return sqrt(log(150-min(pc(w,p),0)*100000)/pa(p))
@table(2,2*nG())
def tail(w: Nat, p: Nat) -> Real:
    return min(pc(w,p),0)*exp(-pa(p)*sq(far(w,p)))
def gap(x: Real, t: Real) -> Real:
    return max(abs(x)-t,0)
def kind(f: Real, x: Real, y: Real, z: Real, t: Real, p: Nat) -> Nat:
    return 0 if f<abs(y-py(p)) or f<abs(x-px(p)) or f<abs(z-pz(p)) else 1 if 0.3<pa(p)*t*t else 2
def near(c: Real, a: Real, d: Real, l: Real, t: Real) -> Real:
    return c*exp(-a*(d+2*t*l)) if c<0 else c*(exp(-a*d)*(1-a*t*(2*l+3*t)))
@table(2,2*nG())
def sn(w: Nat, p: Nat) -> Nat:
    return 0 if pc(w,p)<0 else 1
def fa1(n: Nat, x: Real) -> Real:
    return exp(x) if n==0 else x
def fa4(n: Nat, g: Real, x: Real, y: Real, z: Real, a: Real, t: Real) -> Real:
    return g/(x*y*z) if n==0 else 1-a*t
def ms(a: Nat, g: Real, x: Real) -> Real:
    return g*x*x if a%2==0 else g
def vtx(n: Nat, a: Nat, b: Nat, c: Nat, g: Real, x: Real, y: Real, z: Real, f: Real) -> Real:
    return ms(c,ms(b,ms(a,f,x),y),z) if n==0 else g*pm(c,pm(b,pm(a,f,x),y),z)
def leaf(w: Nat, x: Real, y: Real, z: Real, t: Real) -> Real:
    @table(2*nG())
    def kd(p: Nat) -> Nat:
        return kind(far(w,p)+t,x,y,z,t,p)
    base = p0(w)+sum(tail(w,p) if kd(p)==0 else min(pc(w,p),0)*exp(-pa(p)*dd(gap(x-px(p),t),gap(y-py(p),t),gap(z-pz(p),t))) if kd(p)==1 else 0 for p in range(2*nG()))
    tt = -2*t
    @table(2*nG())
    def e0(p: Nat) -> Real:
        return pc(w,p)*exp(-pa(p)*dd(x-px(p),y-py(p),z-pz(p))) if kd(p)==2 else 0
    @table(2*nG())
    def e1(p: Nat) -> Real:
        return fa1(sn(w,p),pa(p)*tt*(x-px(p))) if kd(p)==2 else 0
    @table(2*nG())
    def e2(p: Nat) -> Real:
        return fa1(sn(w,p),pa(p)*tt*(y-py(p))) if kd(p)==2 else 0
    @table(2*nG())
    def e3(p: Nat) -> Real:
        return fa1(sn(w,p),pa(p)*tt*(z-pz(p))) if kd(p)==2 else 0
    t3 = 3*t*t
    @table(2*nG())
    def e4(p: Nat) -> Real:
        return fa4(sn(w,p),e0(p),e1(p),e2(p),e3(p),pa(p),t3) if kd(p)==2 else 0
    def vx(a: Nat, b: Nat, c: Nat) -> Real:
        return sum(vtx(sn(w,p),a,b,c,e0(p),e1(p),e2(p),e3(p),e4(p)) if kd(p)==2 else 0 for p in range(2*nG()))
    return base+min(min(min(vx(0,0,0),vx(0,0,1)),min(vx(0,1,0),vx(0,1,1))),min(min(vx(1,0,0),vx(1,0,1)),min(vx(1,1,0),vx(1,1,1))))
assert all(all(far(w,p)+max(abs(px(p)),max(abs(py(p)),abs(pz(p))))<box(w,0,3) for p in range(2*nG())) and 0<=p0(w)+sum(tail(w,p) for p in range(2*nG())) and 0<nodes(w) and all(box(w,0,k)==0 for k in range(3)) for w in range(2))
assert all(0<box(w,i,3) and ((box(w,i,1)+box(w,i,3)<=0 or 0<=leaf(w,box(w,i,0),box(w,i,1),box(w,i,2),box(w,i,3))) if child(w,i)==0 else (i<child(w,i) and child(w,i)+8<=nodes(w) and all(box(w,child(w,i)+o,3)==box(w,i,3)/2 and all(box(w,child(w,i)+o,k)==pm(o//2**k,box(w,i,k),box(w,i,3)/2) for k in range(3)) for o in range(8)))) for w in range(2) for i in range(nodes(w)))

# The orbitals, and their two-electron integrals with the kernel u.
@table(2,h(),h())
def S0(s: Nat, i: Nat, j: Nat) -> Real:
    return so(s,ps(2*(nG()+i))+ps(2*(nG()+j)),nG()+i,nG()+j)
@table(r,r)
def S(a: Nat, b: Nat) -> Real:
    return sum(C(a,i)*(C(b,j)*(S0(a%2,i,j) if a%2==b%2 else 0)) for i in range(nz(a)) for j in range(nz(b)))
assert psd(r,lambda a,b: (real(1) if a==b else 0)-S(a,b))
@table(2*tri(h()),5)
def rho(u: Nat, k: Nat) -> Real:
    return two(2*(nG()+ti(u//2)),2*(nG()+tj(u//2))+u%2,k)
def uu(s: Real, e: Real) -> Real:
    return u0()+sum(uc(k)*gs(s+us(k),e) for k in range(nu()))
def dm(o: Nat, x: Real, y: Real, z: Real, a: Real, b: Real, c: Real) -> Real:
    return dd(pm(o+1,x,a),pm(o+1,y,b),z-c)
@table(tri(tri(h())),nu())
def pf(w: Nat, k: Nat) -> Real:
    s = rho(2*ti(w),1)+rho(2*tj(w),1)+us(k)
    return uc(k)/(s*sqrt(s))
def uf(w: Nat, s: Real, e: Real) -> Real:
    return u0()+sum(pf(w,k)*exp(e/(s+us(k))) for k in range(nu()))
@table(tri(2*tri(h())),2)
def EP(w: Nat, o: Nat) -> Real:
    u = ti(w)
    v = tj(w)
    return 2*(rho(u,0)*rho(v,0)*uf(tr(u//2,v//2),rho(u,1)+rho(v,1),npi*dm(o,rho(u,2),rho(u,3),rho(u,4),rho(v,2),rho(v,3),rho(v,4))))
def EQ(s: Nat, u: Nat, v: Nat) -> Real:
    w = tr(u,v)
    return pm(s,EP(w,0),EP(w,1))
@table(nS)
def par(u: Nat) -> Nat:
    return (ti(u)+tj(u))%2
@table(nS)
def pid(u: Nat) -> Nat:
    return 2*tr(ti(u)//2,tj(u)//2)
def ER(s: Nat, u: Nat, v: Nat) -> Real:
    return pm(tj(v),EQ(s,u,pid(v)),EQ(s,u,pid(v)+1))
@table(nS,nS)
def T0(u: Nat, v: Nat) -> Real:
    return pm(tj(u),ER(par(u),pid(u),v),ER(par(u),pid(u)+1,v)) if par(u)==par(v) else 0
@table(nS,r,h())
def T1(u: Nat, a: Nat, j: Nat) -> Real:
    q = 2*j+(par(u)+a)%2
    return sum(C(a,i)*T0(u,tr(2*i+a%2,q)) for i in range(nz(a))) if j<nz(a) else 0
@table(nS,tri(r))
def T2(u: Nat, v: Nat) -> Real:
    a = ti(v)
    b = tj(v)
    return sum(C(b,j)*T1(u,a,j) for j in range(nz(b))) if par(u)==par(v) else 0
@table(tri(r),r,h())
def T3(u: Nat, a: Nat, j: Nat) -> Real:
    q = 2*j+(par(u)+a)%2
    return sum(C(a,i)*T2(tr(2*i+a%2,q),u) for i in range(nz(a))) if j<nz(a) and a<=ti(u) else 0
@table(tri(tri(r)))
def T4(w: Nat) -> Real:
    u = ti(w)
    v = tj(w)
    a = ti(v)
    b = tj(v)
    return sum(C(b,j)*T3(u,a,j) for j in range(nz(b))) if par(u)==par(v) else 0
 
def U(x: Nat, y: Nat) -> Real:
    return T4(tr(tr(x//r,y//r),tr(x%r,y%r)))

# The sum of the representability conditions: two-body part Om/2, one-body part k0 and constant c0.
def XM(w: Nat, a: Nat, c: Nat) -> Real:
    return Xd(w,a,c)+Xd(w,c,a)
assert 0<=x3() and psd(r,lambda a,c: XM(0,a,c)) and psd(r,lambda a,c: XM(1,a,c))
def XX(a: Nat, c: Nat) -> Real:
    return XM(1,a,c)-XM(0,a,c)+(x3() if a==c else 0)
xs = 2*sum(XM(1,a,c)*S(a,c) for a in range(r) for c in range(r))+17*x3()
def A2(w: Nat, x: Nat, y: Nat) -> Real:
    return A(w,x,y) if cls(x)==cls(y) else 0
def A4(w: Nat, a: Nat, b: Nat, c: Nat, d: Nat) -> Real:
    return A2(w,a*r+b,c*r+d)
def raw(a: Nat, b: Nat, c: Nat, d: Nat) -> Real:
    return A4(0,c,a,b,d)+A4(1,c,a,b,d)-A4(2,c,a,b,d)-A4(2,d,a,b,c)-A4(2,c,b,a,d)+A4(3,c,d,a,b)+((XX(a,c) if b==d else 0)+(XX(b,d) if a==c else 0))/2
@table(tri(m))
def Om(u: Nat) -> Real:
    x = ti(u)
    y = tj(u)
    return raw(x//r,x%r,y//r,y%r)+raw(y//r,y%r,x//r,x%r)
@table(r,r)
def k0(b: Nat, d: Nat) -> Real:
    return sum(S(a,c)*(A4(0,a,b,c,d)+A4(1,a,b,c,d)+3*A4(2,a,b,c,d)-2*(A4(3,a,b,c,d)+A4(3,b,a,d,c))+A4(3,b,a,c,d)+A4(3,a,b,d,c)) if a%2==c%2 else 0 for a in range(r) for c in range(r))+2*(A2(0,b*r+d,m)+A2(1,b*r+d,m))-17*XX(b,d)-(xs if b==d else 0)
c0 = show(sum(S(a,c)*(S(b,d)*(4*A4(3,a,b,c,d)-2*A4(3,b,a,c,d))) if a%2==c%2 else 0 for a in range(r) for b in range(r) for c in range(r) for d in range(r))+A2(0,m,m)+A2(1,m,m)+18*xs)
assert all(k0(2*a,2*b+1)==0 and k0(2*a+1,2*b)==0 for a in range(rh()) for b in range(rh()))

# Om is below the inverse of U.  Both are split into symmetry blocks and rounded to integers.
rt2 = sqrt(1/2)
@table(m)
def sw(x: Nat) -> Nat:
    return (x%r)*r+x//r
@table(m)
def al(x: Nat) -> Real:
    return rt2 if x<sw(x) else -rt2 if sw(x)<x else 1
@table(m)
def be(x: Nat) -> Real:
    return 0 if x==sw(x) else rt2
def UB(x: Nat, y: Nat) -> Real:
    return al(x)*(al(y)*U(x,y)+be(y)*U(x,sw(y)))+be(x)*(al(y)*U(sw(x),y)+be(y)*U(sw(x),sw(y)))+(dU() if x==y else 0)
def OB(x: Nat, y: Nat) -> Real:
    return al(x)*(al(y)*Om(tr(x,y))+be(y)*Om(tr(x,sw(y))))+be(x)*(al(y)*Om(tr(sw(x),y))+be(y)*Om(tr(sw(x),sw(y))))+(dO() if x==y else 0)
def fl(x: Real, lo: Nat, w: Nat) -> Nat:
    return lo if w==0 else fl(x,lo if x<lo+w else lo+w,w//2)
half = 2147483648+sqrt(0.2500001)
def rnd(x: Real) -> Nat:
    y = x+half
    return fl(y,2146435072,1048576) if 2146435072<y and y<2148532224 else fl(y,0,2147483648)
@table(nb(),tri(2*hmax()))
def UI(k: Nat, u: Nat) -> Nat:
    return rnd(UB(mem(k,ti(u)),mem(k,tj(u)))/qU())%4294967296
@table(nb(),tri(2*hmax()))
def OI(k: Nat, u: Nat) -> Nat:
    return rnd((OB(mem(k,ti(u)),mem(k,tj(u)))+(dM() if ti(u)==tj(u) else 0))*(1 if ti(u)==tj(u) else 2)/qO())%4294967296
@table(nb(),2*hmax(),hmax())
def UP(k: Nat, i: Nat, j: Nat) -> Nat:
    return UI(k,tr(i,2*j))*4294967296+UI(k,tr(i,2*j+1))
@table(nb(),2*hmax(),hmax())
def OP(k: Nat, i: Nat, j: Nat) -> Nat:
    return 9223372039002259456 if i<2*j else OI(k,tr(i,2*j))*4294967296+(2147483648 if i==2*j else OI(k,tr(i,2*j+1)))
def Ub(k: Nat, i: Nat, j: Nat) -> Real:
    return qU()*vl(UP(k,i,j//2),j)
def Ob(k: Nat, i: Nat, j: Nat) -> Real:
    return qO()*vl(OP(k,i,j//2),j)
def Uh(x: Nat, y: Nat) -> Real:
    return Ub(blk(x),loc(x),loc(y)) if blk(x)==blk(y) else 0
def Os(k: Nat, i: Nat, j: Nat) -> Real:
    return (Ob(k,i,j)+Ob(k,j,i))/2
def Oh(x: Nat, y: Nat) -> Real:
    return Os(blk(x),loc(x),loc(y))-(dM() if loc(x)==loc(y) else 0) if blk(x)==blk(y) else 0
assert all(blk(x)<nb() and loc(x)<2*hz(blk(x)) and mem(blk(x),loc(x))==x for x in range(m))
assert all(mem(k,i)<m and blk(mem(k,i))==k and loc(mem(k,i))==i for k in range(nb()) for i in range(2*hz(k)))
assert show(sqrt(2*sum(sq(Uh(x,y)-UB(x,y)) for x in range(m) for y in range(x+1))))<=dU()
assert show(sqrt(2*sum(sq(Oh(x,y)-OB(x,y)) for x in range(m) for y in range(x+1))))<=dO()
@table(nb(),2*hmax())
def UN(k: Nat, i: Nat) -> Nat:
    return sum(d0(UP(k,i,l)) for l in range(hz(k)))
@table(nb(),2*hmax())
def ON(k: Nat, i: Nat) -> Nat:
    return sum(d0(OP(k,i,l)) for l in range(hz(k)))
hm = hmax()
h2 = 2*hm
@table(nb()*h2*hm)
def UF(u: Nat) -> Nat:
    return UP(u//hm//h2,u//hm%h2,u%hm)
@table(nb()*h2*hm)
def OF(u: Nat) -> Nat:
    return OP(u//hm//h2,u//hm%h2,u%hm)
def cut(k: Nat, c: Nat) -> Nat:
    return min(hz(k),16*(c+1))
@table(nb(),h2,h2//32+1)
def SU(k: Nat, i: Nat, c: Nat) -> Nat:
    n = cut(k,c)
    return sum(d0(UP(k,i,n+l)) for l in range(hz(k)-n))
def MDf(x: Nat, y: Nat, n: Nat) -> Nat:
    a = x
    b = y
    return sum(d2(UF(a+l),OF(b+l)) for l in range(n))
@table(nb(),h2,h2)
def MD(k: Nat, i: Nat, j: Nat) -> Nat:
    return MDf((k*h2+i)*hm,(k*h2+j)*hm,cut(k,j//32))+SU(k,i,j//32) if i<h2 and j<h2 and cut(k,j//32)<=hm else sum(d2(UP(k,i,l),OP(k,j,l)) for l in range(hz(k)))
qUO = qU()*qO()/2
qM = qU()*qO()*dv()
qMU = qM*qU()/2
def MI(k: Nat, i: Nat, j: Nat) -> Nat:
    return (UN(k,i)//2+ON(k,j)//2+2147483648*dv()+dv()//2-MD(k,i,j)//2)//dv()
@table(nb(),2*hmax(),hmax())
def MP(k: Nat, i: Nat, j: Nat) -> Nat:
    return MI(k,i,2*j)*4294967296+MI(k,i,2*j+1)
@table(nb(),2*hmax())
def MN(k: Nat, i: Nat) -> Nat:
    return sum(d0(MP(k,i,l)) for l in range(hz(k)))
assert all(show(sqrt(sum(sq(qUO*dot(UN(k,i),ON(k,j),MD(k,i,j))-qM*vl(MP(k,i,j//2),j)) for i in range(2*hz(k)) for j in range(2*hz(k)))))<2*dM() for k in range(nb()))
@table(nb()*h2*hm)
def MF(u: Nat) -> Nat:
    return MP(u//hm//h2,u//hm%h2,u%hm)
def RDf(x: Nat, y: Nat, n: Nat) -> Nat:
    a = x
    b = y
    return sum(d2(MF(a+l),UF(b+l)) for l in range(n))
def RD(k: Nat, i: Nat, j: Nat) -> Nat:
    return RDf((k*h2+i)*hm,(k*h2+j)*hm,hz(k)) if i<h2 and j<h2 and hz(k)<=hm else sum(d2(MP(k,i,l),UP(k,j,l)) for l in range(hz(k)))
assert all(psd(2*hz(k),lambda i,j: Ub(k,i,j)-qMU*dot(MN(k,i),UN(k,j),RD(k,i,j))-(dM() if i==j else 0)) for k in range(nb()))

# The one-body inequality, for each parity s.  With A = kap - tau Laplacian, the "atoms" are
# A g, g, V g and f g for Gaussians g.  All but the first kind are sums of Gaussians el.
def cnt(u: Nat) -> Nat:
    return 2*nV() if nN()<=u and u<nN()+nw() else 1
@table(nt-np(),2*nV(),5)
def el(u: Nat, e: Nat, k: Nat) -> Real:
    return one(2*u,k) if u<nN() else (vc(e//2) if k==0 else 1)*two(e,2*(w0()+(u-nN())),k) if u<nN()+nw() else two(2*fi((u-(nN()+nw()))//(2*h())),2*nG()+(u-(nN()+nw()))%(2*h()),k)
tau6 = 6*tau
tau4 = 4*tau
def an(s: Real, d: Real) -> Real:
    q = npi/s
    x = q*d
    return (kap()-q*(tau6+tau4*x))*exp(x)/(s*sqrt(s))
def ann(s: Real, d: Real) -> Real:
    l = lp(s,d)
    q = pi/s
    return (l*l+tau*tau*q**2*(24-32*q*d))*ng(s,d)
def GG(o: Nat, u: Nat, v: Nat) -> Real:
    return sum(el(u,e,0)*sum(el(v,f,0)*ng(el(u,e,1)+el(v,f,1),dm(o,el(u,e,2),el(u,e,3),el(u,e,4),el(v,f,2),el(v,f,3),el(v,f,4))) for f in range(cnt(v))) for e in range(cnt(u)))
def ge1(o: Nat, u: Nat, v: Nat, e: Nat, f: Nat, q: Real) -> Real:
    return el(v,f,0)*exp(q*dm(o,el(u,e,2),el(u,e,3),el(u,e,4),el(v,f,2),el(v,f,3),el(v,f,4)))
def ge2(o: Nat, u: Nat, v: Nat, e: Nat, j: Nat, q: Real) -> Real:
    return el(u,e,0)*(ge1(o,u,v,e,2*j,q)+ge1(o,u,v,e,2*j+1,q))
def ge4(o: Nat, u: Nat, v: Nat, i: Nat, j: Nat) -> Real:
    s = el(u,2*i,1)+el(v,2*j,1)
    q = npi/s
    return (ge2(o,u,v,2*i,j,q)+ge2(o,u,v,2*i+1,j,q))/(s*sqrt(s))
@table(2,nw(),nw())
def GV(o: Nat, a: Nat, b: Nat) -> Real:
    return sum(ge4(o,nN()+a,nN()+b,i,j) for i in range(nV()) for j in range(nV())) if b<=a else 0
def GH(o: Nat, u: Nat, v: Nat) -> Real:
    return GV(o,u-nN(),v-nN()) if nN()<=v and v<=u and u<nN()+nw() else GG(o,u,v)
def GL(o: Nat, u: Nat, p: Nat) -> Real:
    return sum(el(u,e,0)*an(el(u,e,1)+ps(p),dm(o,el(u,e,2),el(u,e,3),el(u,e,4),px(p),py(p),pz(p))) for e in range(cnt(u)))
@table(2,tri(nt))
def GE(o: Nat, w: Nat) -> Real:
    t = ti(w)
    u = tj(w)
    return ann(ps(2*t)+ps(2*u),pd(2*t,2*u+o)) if t<np() else GL(o,t-np(),2*u) if u<np() else GH(o,t-np(),u-np())
@table(2,nt,nt)
def GA(s: Nat, t: Nat, u: Nat) -> Real:
    return 2*pm(s,GE(0,tr(t,u)),GE(1,tr(t,u)))
@table(2,np(),np())
def TA(s: Nat, i: Nat, j: Nat) -> Real:
    return 2*pm(s,an(ps(2*i)+ps(2*j),pd(2*i,2*j)),an(ps(2*i)+ps(2*j),pd(2*i,2*j+1)))
@table(r,nf(),r)
def Z0(q: Nat, i: Nat, p: Nat) -> Real:
    return sum(LV(1,b,p*r+q)*FC(b,i) for b in range(nm))
def CF(a: Nat, p: Nat) -> Real:
    return C(a,p//2)*sg(a*p) if p//2<nz(a) else 0
# The sources: V v, the orbitals, the commutator vectors, the occupied orbitals and the cover.
j1 = nv()+rh()
j2 = j1+rh()
j3 = j2+no()
ns = j3+nG()
def yi(j: Nat, e: Nat) -> Nat:
    return yid(j,e) if yid(j,e)<np() else 0
def st(j: Nat) -> Nat:
    return np()+(nN() if j<nv() else nG() if j<j1 else nN()+nw() if j<j2 else w0() if j<j3 else j-j3)
def cn(s: Nat, j: Nat) -> Nat:
    return nw() if j<nv() else nz(2*(j-nv())+s) if j<j1 else nf()*(2*h()) if j<j2 else nw() if j<j3 else 1
@table(2,ns,nf()*(2*h()))
def sc(s: Nat, j: Nat, e: Nat) -> Real:
    return (vd(s,j,e) if j<nv() else C(2*(j-nv())+s,e) if j<j1 else sum(Z0(2*(j-j1)+s,e//(2*h()),p)*CF(p,e%(2*h())) for p in range(r)) if j<j2 else od(s,j-j2,e) if j<j3 else 1) if e<cn(s,j) else 0
# Only the entries from first(t) on are stored.  Any others are computed on demand.
@table(nt)
def first(t: Nat) -> Nat:
    return j3 if t<nG() else 0 if t<nG()+yn(0) else j3 if t<np()+nG() else 0 if t<np()+nN() else 0 if t<np()+nN()+nw() else j1
def SAf(s: Nat, t: Nat, j: Nat) -> Real:
    b = st(j)
    return sum(sc(s,j,e)*GA(s,t,b+e) for e in range(cn(s,j)))
@table(2,nt,ns)
def SAt(s: Nat, t: Nat, j: Nat) -> Real:
    return SAf(s,t,j) if first(t)<=j else 0
def SA(s: Nat, t: Nat, j: Nat) -> Real:
    return SAt(s,t,j) if first(t)<=j else SAf(s,t,j)
def RAf(s: Nat, t: Nat, j: Nat) -> Real:
    return SA(s,t,j)-sum(yc(s,j,e)*GA(s,t,yi(j,e)) for e in range(yn(j)))
@table(2,nt,ns)
def RAt(s: Nat, t: Nat, j: Nat) -> Real:
    return RAf(s,t,j) if first(t)<=j else 0
def RA(s: Nat, t: Nat, j: Nat) -> Real:
    return RAt(s,t,j) if first(t)<=j else RAf(s,t,j)
def YAf(s: Nat, i: Nat, j: Nat) -> Real:
    return sum(yc(s,j,e)*TA(s,i,yi(j,e)) for e in range(yn(j)))
@table(2,np(),ns)
def YAt(s: Nat, t: Nat, j: Nat) -> Real:
    return YAf(s,t,j) if first(t)<=j else 0
def YA(s: Nat, t: Nat, j: Nat) -> Real:
    return YAt(s,t,j) if first(t)<=j else YAf(s,t,j)
@table(2,ns,nv())
def PP(s: Nat, j: Nat, i: Nat) -> Real:
    return sum(vd(s,i,e)*YA(s,w0()+e,j) for e in range(nw()))
@table(2,ns,nv())
def OO(s: Nat, j: Nat, i: Nat) -> Real:
    return sum(vd(s,i,e)*SA(s,np()+(w0()+e),j) for e in range(nw()))
@table(2,nv(),nw())
def VA(s: Nat, j: Nat, e: Nat) -> Real:
    return sum(vd(s,j,f)*TA(s,w0()+e,w0()+f) for f in range(nw()))
@table(2,nv(),nv())
def AM(s: Nat, j: Nat, i: Nat) -> Real:
    return sum(vd(s,i,e)*VA(s,j,e) for e in range(nw()))
th = 1-th1()
de = kap()*th1()-kap1()
assert 0<=kap() and 0<=tau and 0<th and 0<de and all(0<=cc(k) for k in range(nG()))
assert all(psd(nv(),lambda i,j: (real(1) if i==j else 0)-AM(s,i,j)) and psd(nv(),lambda i,j: AM(s,i,j)-(1/2 if i==j else 0)) for s in range(2))
@table(2,tri(ns))
def G0(s: Nat, u: Nat) -> Real:
    i = tj(u)
    j = ti(u)
    return (sum(yc(s,i,e)*YA(s,yi(i,e),j) for e in range(yn(i)))-sum(PP(s,i,k)*PP(s,j,k) for k in range(nv())))/th+(sum(sc(s,i,e)*RA(s,st(i)+e,j) for e in range(cn(s,i)))-sum(yc(s,i,e)*RA(s,yi(i,e),j) for e in range(yn(i))))/de
@table(2,nv()+ns,ns)
def Mm(s: Nat, x: Nat, j: Nat) -> Real:
    return 0 if x<nv() else G0(s,tr(j,x-nv()))+(1/10000000000 if j==x-nv() else 0)
@table(2,nv()+ns,j3)
def Bm(s: Nat, x: Nat, j: Nat) -> Real:
    return OO(s,j,x) if x<nv() else Mm(s,x,j)
@table(2,nv()+ns,rh())
def KB(s: Nat, x: Nat, b: Nat) -> Real:
    return sum(k0(2*a+s,2*b+s)*Bm(s,x,nv()+a) for a in range(rh()))+Bm(s,x,j1+b)
def F0(s: Nat, x: Nat, y: Nat) -> Real:
    return (AM(s,x,y)+OO(s,x,y) if y<nv() else 2*Mm(s,y,x)) if x<nv() else Mm(s,y,x-nv())
assert all(psd(nv()+ns,lambda x,y: F0(s,x,y)-sum(cc(k)*(Mm(s,x,j3+k)*Mm(s,y,j3+k)) for k in range(nG()))/2-sum(KB(s,x,b)*Bm(s,y,nv()+b) for b in range(rh()))+sum(Bm(s,x,j2+k)*Bm(s,y,j2+k) for k in range(no()))) for s in range(2))
def onorm(s: Nat, j: Nat) -> Real:
    return sum(sc(s,j,e)*SA(s,st(j)+e,j) for e in range(cn(s,j)))

E0 = -c0-18*kap()-2*sum(onorm(s,j2+k) for s in range(2) for k in range(no()))-18*(16*cinf(0)+2*cinf(1))+9*rf(3,0)-153*Del()
def coul(z: Real, a: Real, b: Real, c: Real) -> Real:
    return z/sqrt(dd(a,b,c))
Enn = coul(64,0,2.7446,0)+coul(16,1.4882,0.3156,0.9944)+coul(16,1.4882,3.0602,0.9944)+coul(1,2.9764,3.3758,0)
bound = -155.656
assert E0<=0 and bound<=show(E0+Enn)
```

The certificate's arrays, by value or by size: rh = 50; h = 57; nz0 = 8; C: 100 × 57; nf = 11; nl = 5; Del = 0.0032560910572057163; nu = 12; u0 = 697.2245193684951; lu: 12; uc: 12; lk = [9.297279963677727, 6.65376828371309, 5.056752891277546, 3.8811795614733082, 2.9273314172926894]; kc = [90981.58375285561, 3210.6006543312656, 401.2529209831648, 96.19885696648196, 21.968619524194335]; FLd: 5 × 36 × 11; rk = [180, 9, 189, 20]; mult = [1200, 1, 1080, 256]; L0: 10001 × 360; L1: 10001 × 18; L2: 10001 × 378; L3: 10001 × 40; x3 = 0.0635874504206484; qU = 5.17163299119366e-08; qO = 2.7681391302955274e-08; dv = 26207308; dU = 7.498867837230807e-05; dO = 2.0152052868551438e-05; dM = 1.3956642830250105e-05; nb = 4; hz = [1275, 1250, 1225, 1250]; hmax = 1275; mem: 4 × 2550; blk: 10000; loc: 10000; Xd: 2 × 100 × 100; nO = 27; nH = 15; nV = 42; cinf = [0.0028000000000000004, 0.006500000000000001]; nc: 42; eps = 2e-07; nG = 461; nN = 651; np = 2218; w0 = 461; nw = 190; nv = 190; no = 12; kap = 0.337; kap1 = 0.05; th1 = 0.72; kmax = 189; fi = [0, 1, 2, 27, 3, 28, 4, 29, 2215, 2216, 2217]; yn: 763; yid: 763 × 740; yc: 2 × 763 × 740; nodes = [199321, 96161]; child: 2 × 199321; box: 2 × 199321 × 4; ls: 2218; cx: 2218 × 3; cc: 461; vd: 2 × 190 × 190; od: 2 × 12 × 190; n1 = 55000; st1 = 0.0004; n2 = 1214000; st2 = 5e-06.

The calls to `show` printed:

```text
[172.4313626084903134793334 +/- 3.22e-23]
[7.467727256580104899652911e-5 +/- 4.23e-22]
[2.000816603214639048289577e-5 +/- 4.56e-30]
[2.762119209734934491000379e-5 +/- 2.31e-31]
[2.707326284892663927350555e-5 +/- 2.33e-31]
[2.653427608395269394853833e-5 +/- 1.99e-30]
[2.707323996832102843197035e-5 +/- 2.55e-30]
[-155.6543823600422940402351 +/- 9.78e-24]
```

## Proof

Comments that start with `-->` or `/->` are Lean's own output: what is new in the first goal and its hypotheses before the next tactic, apart from very long entries. In them, … is a subterm that hasn't changed since that goal or hypothesis was last shown.

```lean
/-
A lower bound for the ground-state energy of H₂O₂.

1. Split the repulsion as 1/r ≥ K(r) - Δ + 1/u(r), with K a positive-definite sum of Gaussians.
2. Bound K below by completing a square (`kern`), and 1/u by Bazley's inner projection
   onto pairs of finitely many orbitals (`bazley`, `baz`).
3. Reduce that finite-rank interaction to a one-body operator with the G, Q and contraction
   conditions on reduced density matrices, proved in the continuum (`conds`).
4. Bound the one-body operator on all of L²(ℝ³) (`oneBody`) by a cover of Gaussian Poincaré
   inequalities (`poin`, `apriori`) and a residual estimate (`key`).
5. Finish with Pauli's principle, and Hardy's inequality for the nuclear singularities (`energy`).
-/
noncomputable section
namespace HP
open MeasureTheory Finset Function
section Cl
variable {E : Type*} [NormedAddCommGroup E] {f g : E → ℝ}
/-- Continuous and polynomially bounded. -/
def PB (f : E → ℝ) : Prop := Continuous f ∧ ∃ (C : ℝ) (n : ℕ), 0 ≤ C ∧ ∀ x, |f x| ≤ C * (1+‖x‖)^n
/-- Continuous and rapidly decaying. -/
def Dec (f : E → ℝ) : Prop := Continuous f ∧ ∀ n : ℕ, ∃ C, ∀ x, |f x| * (1+‖x‖)^n ≤ C
lemma Dec.bd (h : Dec f) : ∃ C, ∀ x, |f x| ≤ C := by simpa using h.2 0
lemma pb_of_bd (h : Continuous f) (C) (hC : ∀ x, |f x| ≤ C) : PB f :=
  ⟨h, C, 0, (abs_nonneg _).trans (hC 0), by simpa⟩
lemma Dec.pb (h : Dec f) : PB f := let ⟨C, hC⟩ := h.bd; pb_of_bd h.1 C hC
lemma PB.const (c : ℝ) : PB fun _ : E => c := pb_of_bd continuous_const |c| (by simp)
lemma PB.add (h : PB f) (k : PB g) : PB fun x => f x + g x := by
  obtain ⟨h, C, n, h0, h1⟩ := h; obtain ⟨k, D, m, k0, k1⟩ := k
  --> h : Continuous f;  C : ℝ;  n : ℕ;  h0 : 0 ≤ C;  h1 : ∀ (x : E), |f x| ≤ C * (1 + ‖x‖) ^ n
  --> k : Continuous g;  D : ℝ;  m : ℕ;  k0 : 0 ≤ D;  k1 : ∀ (x : E), |g x| ≤ D * (1 + ‖x‖) ^ m
  refine ⟨h.add k, C+D, n+m, by positivity, fun x => (abs_add_le _ _).trans ((add_le_add (h1 x) (k1 x)).trans ?_)⟩
  --> x : E  ⊢ C * (1 + ‖x‖) ^ n + D * (1 + ‖x‖) ^ m ≤ (C + D) * (1 + ‖x‖) ^ (n + m)
  rw [add_mul]; /-> ⊢ C * (1 + ‖x‖) ^ n + D * (1 + ‖x‖) ^ m ≤ C * (1 + ‖x‖) ^ (n + m) + D * (1 + ‖x‖) ^ (n + m) -/ gcongr <;> simp
lemma PB.mul (h : PB f) (k : PB g) : PB fun x => f x * g x := by
  obtain ⟨h, C, n, h0, h1⟩ := h; obtain ⟨k, D, m, k0, k1⟩ := k
  --> h : Continuous f;  C : ℝ;  n : ℕ;  h0 : 0 ≤ C;  h1 : ∀ (x : E), |f x| ≤ C * (1 + ‖x‖) ^ n
  --> k : Continuous g;  D : ℝ;  m : ℕ;  k0 : 0 ≤ D;  k1 : ∀ (x : E), |g x| ≤ D * (1 + ‖x‖) ^ m
  refine ⟨h.mul k, C*D, n+m, by positivity, fun x => ?_⟩
  --> x : E  ⊢ |(fun x => f x * g x) x| ≤ C * D * (1 + ‖x‖) ^ (n + m)
  rw [abs_mul]; /-> ⊢ |f x| * |g x| ≤ C * D * (1 + ‖x‖) ^ (n + m) -/ exact (mul_le_mul (h1 x) (k1 x) (by positivity) (by positivity)).trans (le_of_eq (by ring))
lemma PB.neg (h : PB f) : PB fun x => - f x := by simpa using (PB.const (-1)).mul h
lemma PB.sub (h : PB f) (k : PB g) : PB fun x => f x - g x := h.add k.neg
lemma PB.div (c : ℝ) (h : PB f) : PB fun x => f x / c := h.mul (PB.const _)
lemma PB.sq (h : PB f) : PB fun x => f x ^ 2 := by simpa [pow_two] using h.mul h
lemma PB.sum {ι} (s : Finset ι) {f : ι → E → ℝ} (h : ∀ i, PB fun x => f i x) : PB fun x => ∑ i ∈ s, f i x := by
  induction s using Finset.cons_induction with
  --> ⊢ PB fun x => ∑ i ∈ ∅, f i x
  | empty => simpa using PB.const 0
  --> a : ι;  h✝ : a ∉ s;  ih : PB fun x => ∑ i ∈ s, f i x  ⊢ PB fun x => ∑ i ∈ cons a s h✝, f i x
  | cons a s _ ih => simpa using (h a).add ih
lemma Dec.zero : Dec fun _ : E => 0 := ⟨continuous_const, fun n => ⟨0, by simp⟩⟩
lemma Dec.add (h : Dec f) (k : Dec g) : Dec fun x => f x + g x := by
  refine ⟨h.1.add k.1, fun n => ?_⟩
  --> n : ℕ  ⊢ ∃ C, ∀ (x : E), |(fun x => f x + g x) x| * (1 + ‖x‖) ^ n ≤ C
  obtain ⟨C, h⟩ := h.2 n; obtain ⟨D, k⟩ := k.2 n
  --> C : ℝ;  h : ∀ (x : E), |f x| * (1 + ‖x‖) ^ n ≤ C;  D : ℝ;  k : ∀ (x : E), |g x| * (1 + ‖x‖) ^ n ≤ D
  refine ⟨C+D, fun x => le_trans ?_ (add_le_add (h x) (k x))⟩
  --> x : E  ⊢ |(fun x => f x + g x) x| * (1 + ‖x‖) ^ n ≤ |f x| * (1 + ‖x‖) ^ n + |g x| * (1 + ‖x‖) ^ n
  rw [← add_mul]; gcongr; /-> ⊢ |(fun x => f x + g x) x| ≤ |f x| + |g x| -/ exact abs_add_le _ _
lemma Dec.mul (h : Dec f) (k : PB g) : Dec fun x => f x * g x := by
  refine ⟨h.1.mul k.1, fun n => ?_⟩
  --> n : ℕ  ⊢ ∃ C, ∀ (x : E), |(fun x => f x * g x) x| * (1 + ‖x‖) ^ n ≤ C
  obtain ⟨k, D, m, k0, k1⟩ := k; obtain ⟨C, h⟩ := h.2 (n+m)
  --> k : Continuous g;  D : ℝ;  m : ℕ;  k0 : 0 ≤ D;  k1 : ∀ (x : E), |g x| ≤ D * (1 + ‖x‖) ^ m;  C : ℝ
  --> h : ∀ (x : E), |f x| * (1 + ‖x‖) ^ (n + m) ≤ C
  refine ⟨C*D, fun x => ?_⟩
  --> x : E  ⊢ |(fun x => f x * g x) x| * (1 + ‖x‖) ^ n ≤ C * D
  rw [abs_mul]; grw [k1 x, ← h x]; /-> ⊢ |f x| * (D * (1 + ‖x‖) ^ m) * (1 + ‖x‖) ^ n ≤ |f x| * (1 + ‖x‖) ^ (n + m) * D -/ exact le_of_eq (by ring)
lemma Dec.mul' (h : Dec f) (k : PB g) : Dec fun x => g x * f x := by simpa [mul_comm] using h.mul k
lemma Dec.neg (h : Dec f) : Dec fun x => - f x := by simpa using h.mul (PB.const (-1))
lemma Dec.sub (h : Dec f) (k : Dec g) : Dec fun x => f x - g x := h.add k.neg
lemma Dec.div (c : ℝ) (h : Dec f) : Dec fun x => f x / c := h.mul (PB.const _)
lemma Dec.sq (h : Dec f) : Dec fun x => f x ^ 2 := by simpa [pow_two] using h.mul h.pb
lemma Dec.sum {ι} (s : Finset ι) {f : ι → E → ℝ} (h : ∀ i, Dec fun x => f i x) : Dec fun x => ∑ i ∈ s, f i x := …  -- left out, as it's much like another proof
lemma Dec.comp {F} [NormedAddCommGroup F] (h : Dec f) (T : F → E) (c : Continuous T) (k : ∀ x, ‖x‖ ≤ ‖T x‖) : Dec fun x => f (T x) :=
  ⟨h.1.comp c, fun n => let ⟨C, h⟩ := h.2 n; ⟨C, fun x => by grw [k x]; /-> ⊢ |(fun x => f (T x)) x| * (1 + ‖T x‖) ^ n ≤ C -/ exact h _⟩⟩
lemma Dec.pbc {F} [NormedAddCommGroup F] (h : Dec f) (T : F → E) (c : Continuous T) : PB fun x => f (T x) :=
  let ⟨C, hC⟩ := h.bd; pb_of_bd (h.1.comp c) C fun _ => hC _
lemma Dec.tens {F G} [NormedAddCommGroup F] [NormedAddCommGroup G] {g : G → ℝ} (h : Dec f) (h' : Dec g) (T : F → E) (S : F → G)
    (c : Continuous T) (c' : Continuous S) (k : ∀ x, ‖x‖ ≤ ‖T x‖ + ‖S x‖) : Dec fun x => f (T x) * g (S x) := by
  refine ⟨(h.1.comp c).mul (h'.1.comp c'), fun n => ?_⟩
  --> n : ℕ  ⊢ ∃ C, ∀ (x : F), |(fun x => f (T x) * g (S x)) x| * (1 + ‖x‖) ^ n ≤ C
  obtain ⟨C, h⟩ := h.2 n; obtain ⟨D, h'⟩ := h'.2 n
  --> C : ℝ;  h : ∀ (x : E), |f x| * (1 + ‖x‖) ^ n ≤ C;  D : ℝ;  h' : ∀ (x : G), |g x| * (1 + ‖x‖) ^ n ≤ D
  refine ⟨C*D, fun x => le_trans ?_ (mul_le_mul (h (T x)) (h' (S x)) (by positivity) (le_trans (by positivity) (h 0)))⟩
  --> x : F
  --> ⊢ |(fun x => f (T x) * g (S x)) x| * (1 + ‖x‖) ^ n ≤ |f (T x)| * (1 + ‖T x‖) ^ n * (|g (S x)| * (1 + ‖S x‖) ^ n)
  have : 1+‖x‖ ≤ (1+‖T x‖)*(1+‖S x‖) := by nlinarith [k x, norm_nonneg (T x), norm_nonneg (S x)]
  grw [this]; rw [abs_mul, mul_pow]; /-> ⊢ |f (T x)| * |g (S x)| * ((1 + ‖T x‖) ^ n * (1 + ‖S x‖) ^ n) ≤ … -/ exact le_of_eq (by ring)
lemma dec_cs (c : Continuous f) (h : HasCompactSupport f) : Dec f := by
  refine ⟨c, fun n => ?_⟩
  --> n : ℕ  ⊢ ∃ C, ∀ (x : E), |f x| * (1 + ‖x‖) ^ n ≤ C
  obtain ⟨C, h⟩ := (h.abs.mul_right (f' := fun x => (1+‖x‖)^n)).exists_bound_of_continuous (c.abs.mul (by fun_prop))
  --> C : ℝ;  h : ∀ (x : E), ‖(|f| * fun x => (1 + ‖x‖) ^ n) x‖ ≤ C
  exact ⟨C, fun x => (le_abs_self _).trans (h x)⟩
lemma dec_gauss {a : ℝ} (h : 0 < a) (c : E) : Dec fun x => Real.exp (-a * ‖x-c‖^2) := by
  refine ⟨by fun_prop, fun n => ⟨Real.exp (n*‖c‖ + n^2/(4*a)), fun x => ?_⟩⟩
  --> n : ℕ;  x : E
  --> ⊢ |(fun x => Real.exp (-a * ‖x - c‖ ^ 2)) x| * (1 + ‖x‖) ^ n ≤ Real.exp (↑n * ‖c‖ + ↑n ^ 2 / (4 * a))
  have : 1+‖x‖ ≤ Real.exp (‖x-c‖+‖c‖) := by linarith [Real.add_one_le_exp (‖x-c‖+‖c‖), norm_sub_norm_le x c]
  grw [this]; rw [Real.abs_exp, ← Real.exp_nat_mul, ← Real.exp_add, Real.exp_le_exp]
  --> ⊢ -a * ‖x - c‖ ^ 2 + ↑n * (‖x - c‖ + ‖c‖) ≤ ↑n * ‖c‖ + ↑n ^ 2 / (4 * a)
  have : -a*‖x-c‖^2 + n*‖x-c‖ ≤ n^2/(4*a) := by rw [le_div_iff₀ (by positivity)]; /-> ⊢ (-a * ‖x - c‖ ^ 2 + ↑n * ‖x - c‖) * (4 * a) ≤ ↑n ^ 2 -/ nlinarith [sq_nonneg (n-2*a*‖x-c‖)]
  linarith
variable (E) in
def DS : NonUnitalSubalgebra ℝ (E → ℝ) where
  carrier := {f | Dec f}
  add_mem' := Dec.add
  zero_mem' := Dec.zero
  mul_mem' h k := Dec.mul h (Dec.pb k)
  smul_mem' c _ h := Dec.mul' h (PB.const c)
variable (E) in
def H := ↥(DS E)
instance : NonUnitalCommRing (H E) := inferInstanceAs (NonUnitalCommRing (DS E))
instance : Module ℝ (H E) := inferInstanceAs (Module ℝ (DS E))
def H.fn (u : H E) : E → ℝ := Subtype.val u
instance : CoeFun (H E) fun _ => E → ℝ := ⟨H.fn⟩
def H.mk (f : E → ℝ) (h : Dec f) : H E := ⟨f, h⟩
lemma H.dec (u : H E) : Dec fun x => u x := Subtype.property u
@[fun_prop] lemma H.cont (u : H E) : Continuous (H.fn u) := u.dec.1
@[ext] lemma H.ext {u v : H E} (h : ∀ x, u x = v x) : u = v := Subtype.ext (funext h)
@[simp] lemma H.mk_a (h : Dec f) (x) : H.mk f h x = f x := rfl
@[simp] lemma H.add_a (u v : H E) (x) : (u+v) x = u x + v x := rfl
@[simp] lemma H.sub_a (u v : H E) (x) : (u-v) x = u x - v x := rfl
@[simp] lemma H.neg_a (u : H E) (x) : (-u) x = -u x := rfl
@[simp] lemma H.mul_a (u v : H E) (x) : (u*v) x = u x * v x := rfl
@[simp] lemma H.smul_a (c : ℝ) (v : H E) (x) : (c • v) x = c * v x := rfl
@[simp] lemma H.zero_a (x) : (0 : H E) x = 0 := rfl
@[simp] lemma H.sum_a {ι} (s : Finset ι) (u : ι → H E) (x) : (∑ i ∈ s, u i) x = ∑ i ∈ s, u i x := by
  induction s using Finset.cons_induction <;> simp [*]
instance : IsScalarTower ℝ (H E) (H E) := ⟨fun c u v => by ext; /-> x✝ : E  ⊢ ((c • u) • v).fn x✝ = (c • u • v).fn x✝ -/ simp [mul_assoc]⟩
instance : SMulCommClass ℝ (H E) (H E) := ⟨fun c u v => by ext; simp; /-> x✝ : E  ⊢ c * (u.fn x✝ * v.fn x✝) = u.fn x✝ * (c * v.fn x✝) -/ ring⟩
attribute [irreducible] H H.fn H.mk
end Cl
lemma pb_co (k : Fin 3) : PB fun x : Space => x k :=
  ⟨by fun_prop, 1, 1, by simp, fun x => by have := PiLp.norm_apply_le x k; simp at *; /-> this : |x.ofLp k| ≤ ‖x‖  ⊢ |x.ofLp k| ≤ 1 + ‖x‖ -/ linarith⟩
lemma nsq (x c : Space) : ‖x-c‖^2 = ∑ k, (x k - c k)^2 := by simp [EuclideanSpace.norm_sq_eq]
lemma pb_nsq (c : Space) : PB fun x : Space => ‖x-c‖^2 := by
  simp only [nsq]; /-> ⊢ PB fun x => ∑ x_1, (x.ofLp x_1 - c.ofLp x_1) ^ 2 -/ exact PB.sum _ fun k => ((pb_co k).sub (PB.const _)).sq
syntax "dec" : tactic
macro_rules | `(tactic| dec) => `(tactic| with_reducible first
  | assumption | exact H.dec _ | exact PB.const _ | exact (H.dec _).pb | exact pb_co _ | exact pb_nsq _
  | (apply_assumption -exfalso -symm; done)
  | (apply Dec.add <;> dec) | (apply Dec.sub <;> dec) | (apply Dec.neg; dec) | (apply Dec.sq; dec) | (apply Dec.div; dec)
  | (apply Dec.sum; intro _; dec) | (apply Dec.mul <;> dec) | (apply Dec.mul' <;> dec)
  | (apply PB.add <;> dec) | (apply PB.sub <;> dec) | (apply PB.neg; dec) | (apply PB.sq; dec) | (apply PB.div; dec)
  | (apply PB.sum; intro _; dec) | (apply PB.mul <;> dec) | (apply (H.dec _).pbc; with_unfolding_all fun_prop))
section In
variable {E : Type*} [NormedAddCommGroup E] [NormedSpace ℝ E] [FiniteDimensional ℝ E] [MeasureSpace E] [BorelSpace E]
  [(volume : Measure E).IsAddHaarMeasure] {f g : E → ℝ}
variable (E) in
lemma ex_int : ∃ n : ℕ, Integrable fun x : E => ((1+‖x‖)^n)⁻¹ := by
  refine ⟨Module.finrank ℝ E + 1, ?_⟩
  --> ⊢ Integrable (fun x => ((1 + ‖x‖) ^ (Module.finrank ℝ E + 1))⁻¹) volume
  have := integrable_one_add_norm (E := E) (μ := volume) (r := (Module.finrank ℝ E + 1 : ℕ)) (by simp)
  --> this : Integrable (fun x => (1 + ‖x‖) ^ (-↑(Module.finrank ℝ E + 1))) volume
  refine this.congr (.of_forall fun x => ?_)
  --> x : E
  --> ⊢ (fun x => (1 + ‖x‖) ^ (-↑(Module.finrank ℝ E + 1))) x = (fun x => ((1 + ‖x‖) ^ (Module.finrank ℝ E + 1))⁻¹) x
  dsimp only; /-> ⊢ (1 + ‖x‖) ^ (-↑(Module.finrank ℝ E + 1)) = ((1 + ‖x‖) ^ (Module.finrank ℝ E + 1))⁻¹ -/ rw [Real.rpow_neg (by positivity), Real.rpow_natCast]
lemma Dec.int (h : Dec f) : Integrable f := by
  obtain ⟨n, hn⟩ := ex_int E; obtain ⟨C, hC⟩ := h.2 n
  --> n : ℕ;  hn : Integrable (fun x => ((1 + ‖x‖) ^ n)⁻¹) volume;  C : ℝ
  --> hC : ∀ (x : E), |f x| * (1 + ‖x‖) ^ n ≤ C
  exact (hn.const_mul C).mono' h.1.aestronglyMeasurable (.of_forall fun x => (le_div_iff₀ (by positivity)).2 (hC x))
lemma Dec.marg {F} [NormedAddCommGroup F] {f : F × E → ℝ} (h : Dec f) : Dec fun x => ∫ y, f (x,y) := by
  obtain ⟨n, hn⟩ := ex_int E
  --> n : ℕ;  hn : Integrable (fun x => ((1 + ‖x‖) ^ n)⁻¹) volume
  have k (m : ℕ) : ∃ C, ∀ x y, ‖f (x,y) * (1+‖x‖)^m‖ ≤ C * ((1+‖y‖)^n)⁻¹ := by
    obtain ⟨C, hC⟩ := h.2 (m+n)
    --> C : ℝ;  hC : ∀ (x : F × E), |f x| * (1 + ‖x‖) ^ (m + n) ≤ C
    refine ⟨C, fun x y => (le_div_iff₀ (by positivity)).2 (le_trans ?_ (hC (x,y)))⟩
    --> x : F;  y : E  ⊢ ‖f (x, y) * (1 + ‖x‖) ^ m‖ * (1 + ‖y‖) ^ n ≤ |f (x, y)| * (1 + ‖(x, y)‖) ^ (m + n)
    rw [Real.norm_eq_abs, abs_mul, abs_of_nonneg (a := _^m) (by positivity), pow_add, mul_assoc]; /-> ⊢ |f (x, y)| * ((1 + ‖x‖) ^ m * (1 + ‖y‖) ^ n) ≤ |f (x, y)| * ((1 + ‖(x, y)‖) ^ m * (1 + ‖(x, y)‖) ^ n) -/ gcongr <;> simp
  have c := h.1
  --> c : Continuous f
  constructor
  --> ⊢ Continuous fun x => ∫ (y : E), f (x, y)
  · obtain ⟨C, k⟩ := k 0
    --> C : ℝ;  k : ∀ (x : F) (y : E), ‖f (x, y) * (1 + ‖x‖) ^ 0‖ ≤ C * ((1 + ‖y‖) ^ n)⁻¹
    exact continuous_of_dominated (fun x => Continuous.aestronglyMeasurable (by fun_prop)) (fun x => .of_forall fun y => by simpa using k x y) (hn.const_mul C) (.of_forall fun y => by fun_prop)
  --> ⊢ ∀ (n : ℕ), ∃ C, ∀ (x : F), |(fun x => ∫ (y : E), f (x, y)) x| * (1 + ‖x‖) ^ n ≤ C
  · intro m; obtain ⟨C, k⟩ := k m
    --> m : ℕ;  C : ℝ;  k : ∀ (x : F) (y : E), ‖f (x, y) * (1 + ‖x‖) ^ m‖ ≤ C * ((1 + ‖y‖) ^ n)⁻¹
    --> ⊢ ∃ C, ∀ (x : F), |(fun x => ∫ (y : E), f (x, y)) x| * (1 + ‖x‖) ^ m ≤ C
    refine ⟨_, fun x => le_trans ?_ (norm_integral_le_of_norm_le (hn.const_mul C) (.of_forall (k x)))⟩
    --> x : F
    --> ⊢ |(fun x => ∫ (y : E), f (x, y)) x| * (1 + ‖x‖) ^ m ≤ ‖∫ (x_1 : E), f (x, x_1) * (1 + ‖x‖) ^ m‖
    rw [integral_mul_const, Real.norm_eq_abs, abs_mul]; gcongr; /-> ⊢ (1 + ‖x‖) ^ m ≤ |(1 + ‖x‖) ^ m| -/ exact le_abs_self _
lemma iadd (h : Dec f) (k : Dec g) : ∫ x, f x + g x = (∫ x, f x) + ∫ x, g x := integral_add h.int k.int
lemma isub (h : Dec f) (k : Dec g) : ∫ x, f x - g x = (∫ x, f x) - ∫ x, g x := integral_sub h.int k.int
lemma isum {ι} (s : Finset ι) {f : ι → E → ℝ} (h : ∀ i, Dec fun x => f i x) : ∫ x, ∑ i ∈ s, f i x = ∑ i ∈ s, ∫ x, f i x :=
  integral_finset_sum _ fun i _ => (h i).int
lemma imono (l : ∀ x, f x ≤ g x) (h : Dec f := by dec) (k : Dec g := by dec) : ∫ x, f x ≤ ∫ x, g x := integral_mono h.int k.int l
def II : H E →ₗ[ℝ] ℝ where
  toFun u := ∫ x, u x
  map_add' u v := by simp [iadd u.dec v.dec]
  map_smul' c u := by simp [integral_const_mul]
lemma II_a (u : H E) : II u = ∫ x, u x := rfl
def ip : H E →ₗ[ℝ] H E →ₗ[ℝ] ℝ := (LinearMap.mul ℝ (H E)).compr₂ II
lemma ip_I (u v : H E) : ip u v = II (u*v) := rfl
lemma ip_a (u v : H E) : ip u v = ∫ x, u x * v x := by simp [ip_I, II_a]
lemma ip_c (u v : H E) : ip u v = ip v u := by simp [ip_I, mul_comm]
lemma ip_pos (u : H E) : 0 ≤ ip u u := by rw [ip_a]; /-> ⊢ 0 ≤ ∫ (x : E), u.fn x * u.fn x -/ exact integral_nonneg fun _ => mul_self_nonneg _
lemma ip_m (w u v : H E) : ip (w*u) v = ip (w*v) u := by simp only [ip_I, mul_right_comm]
attribute [irreducible] ip II
end In
lemma icongr {E} [MeasureSpace E] {f g : E → ℝ} (h : ∀ x, f x = g x) : ∫ x, f x = ∫ x, g x := by simp only [h]
macro "ilin" l:(Lean.Parser.Tactic.location)? : tactic => `(tactic| simp (disch := (intros; dec)) only [iadd, isub, isum, integral_const_mul, integral_mul_const, integral_neg, integral_div] $[$l]?)

lemma slice0 {E} [MeasureSpace E] [SigmaFinite (volume : Measure E)] [Zero E] {n} (i : Fin n) {F : (Fin n → E) → ℝ} (h : Integrable F)
    (k : ∀ x, 0 ≤ ∫ y, F (update x i y)) : 0 ≤ ∫ x, F x := by
  cases n with | zero => exact i.elim0 | succ n =>
  --> i : Fin (n + 1);  F : (Fin (n + 1) → E) → ℝ
  --> k : ∀ (x : Fin (n + 1) → E), 0 ≤ ∫ (y : E), F (update x i y)  ⊢ 0 ≤ ∫ (x : Fin (n + 1) → E), F x
  have m := (volume_preserving_piFinSuccAbove (fun _ => E) i).symm
  --> m : MeasurePreserving (⇑(MeasurableEquiv.piFinSuccAbove (fun x => E) i).symm) volume volume
  rw [← m.integral_comp', Measure.volume_eq_prod, integral_prod_symm _ (by exact m.integrable_comp_of_integrable h)]
  --> ⊢ 0 ≤ ∫ (y : Fin n → E) (x : E), F ((MeasurableEquiv.piFinSuccAbove (fun x => E) i).symm (x, y))
  refine integral_nonneg fun x => ?_
  --> x : Fin n → E  ⊢ 0 x ≤ ∫ (x_1 : E), F ((MeasurableEquiv.piFinSuccAbove (fun x => E) i).symm (x_1, x))
  simpa [Fin.insertNthEquiv] using k (i.insertNth 0 x)
section Sl
variable {E : Type} [NormedAddCommGroup E] [NormedSpace ℝ E] [FiniteDimensional ℝ E] [MeasureSpace E] [BorelSpace E]
  [(volume : Measure E).IsAddHaarMeasure] {n : ℕ} {F G : (Fin n → E) → ℝ}
lemma Dec.upd (h : Dec F) (x i) : Dec fun y => F (update x i y) :=
  h.comp _ (by fun_prop) fun y => by simpa using norm_le_pi_norm (update x i y) i
lemma slice_le (i : Fin n) (h : Dec F) (h' : Dec G) (k : ∀ x, ∫ y, F (update x i y) ≤ ∫ y, G (update x i y)) : ∫ x, F x ≤ ∫ x, G x := by
  rw [← sub_nonneg, ← isub h' h]
  --> ⊢ 0 ≤ ∫ (x : Fin n → E), G x - F x
  refine slice0 i (h'.sub h).int fun x => ?_
  --> x : Fin n → E  ⊢ 0 ≤ ∫ (y : E), G (update x i y) - F (update x i y)
  rw [isub (h'.upd x i) (h.upd x i)]; /-> ⊢ 0 ≤ (∫ (x_1 : E), G (update x i x_1)) - ∫ (x_1 : E), F (update x i x_1) -/ linarith [k x]
lemma slice_eq (i : Fin n) (h : Dec F) (h' : Dec G) (k : ∀ x, ∫ y, F (update x i y) = ∫ y, G (update x i y)) : ∫ x, F x = ∫ x, G x :=
  le_antisymm (slice_le i h h' fun x => (k x).le) (slice_le i h' h fun x => (k x).ge)
end Sl

def QF (n : ℕ) (M : ℕ → ℕ → ℝ) (x : ℕ → ℝ) : ℝ := ∑ i ∈ range n, ∑ j ∈ range n, x i * M i j * x j
def PS (n : ℕ) (M : ℕ → ℕ → ℝ) : Prop := ∀ x, 0 ≤ QF n M x
macro "scongr" : tactic => `(tactic| (refine Finset.sum_congr rfl fun _ _ => ?_; repeat (with_reducible refine Finset.sum_congr (by with_unfolding_all rfl) fun _ _ => ?_)))
lemma bil_sum {V} [AddCommGroup V] [Module ℝ V] (B : V →ₗ[ℝ] V →ₗ[ℝ] ℝ) (n) (t : ℕ → ℝ) (u v : ℕ → V) :
    B (∑ i ∈ range n, t i • u i) (∑ i ∈ range n, t i • v i) = QF n (fun i j => B (u i) (v j)) t := by
  rw [map_sum B, LinearMap.sum_apply]; simp [QF]; scongr; /-> x✝² : x✝³ ∈ range n;  x✝ : x✝¹ ∈ range n  ⊢ t x✝¹ * (t x✝³ * (B (u x✝³)) (v x✝¹)) = t x✝³ * (B (u x✝³)) (v x✝¹) * t x✝¹ -/ ring
lemma QF_add (n A B t) : QF n (fun i j => A i j + B i j) t = QF n A t + QF n B t := by simp [QF, mul_add, add_mul, sum_add_distrib]
lemma QF_sub (n A B t) : QF n (fun i j => A i j - B i j) t = QF n A t - QF n B t := by simp [QF, mul_sub, sub_mul]
lemma QF_mul (n c A t) : QF n (fun i j => c * A i j) t = c * QF n A t := by simp only [QF, mul_sum]; scongr; ring
lemma QF_div (n c A t) : QF n (fun i j => A i j / c) t = QF n A t / c := by simp only [QF, sum_div]; scongr; ring
lemma QF_sum {ι} (s : Finset ι) (n) (A : ι → ℕ → ℕ → ℝ) (t) : QF n (fun i j => ∑ k ∈ s, A k i j) t = ∑ k ∈ s, QF n (A k) t := by
  induction s using Finset.cons_induction with
  | empty => simp [QF]
  | cons a s _ ih => simp [QF_add, ih]
lemma QF_d (n c t) : QF n (fun i j => if i = j then c else 0) t = c * ∑ i ∈ range n, t i ^ 2 := by
  rw [QF, mul_sum]; refine sum_congr rfl fun i h => ?_; simp [mem_range.1 h]; /-> i : ℕ;  h : i ∈ range n  ⊢ t i * c * t i = c * t i ^ 2 -/ ring
lemma QF_r (n) (a b t : ℕ → ℝ) : QF n (fun i j => a i * b j) t = (∑ i ∈ range n, a i * t i) * ∑ i ∈ range n, b i * t i := by
  rw [QF, sum_mul_sum]; scongr; ring
lemma QF_t (n A t) : QF n (fun i j => A j i) t = QF n A t := by unfold QF; rw [sum_comm]; scongr; ring
lemma QF_congr {n A B} (t) (h : ∀ i < n, ∀ j < n, A i j = B i j) : QF n A t = QF n B t :=
  sum_congr rfl fun i hi => sum_congr rfl fun j hj => by rw [h i (mem_range.1 hi) j (mem_range.1 hj)]
lemma PS.cg {n A B} (h : PS n A) (k : ∀ i j, A i j = B i j) : PS n B := by rwa [← funext₂ k]
lemma PS.mat {n A} (h : PS n A) (s : ∀ i j, A i j = A j i) : (Matrix.of fun i j : Fin n => A i j).PosSemidef := by
  refine .of_dotProduct_mulVec_nonneg (by ext i j; simp [s i j]) fun x => ?_
  --> x : Fin n → ℝ  ⊢ 0 ≤ star x ⬝ᵥ (Matrix.of fun i j => A ↑i ↑j).mulVec x
  simpa [QF, sum_range, dotProduct, Matrix.mulVec, mul_sum, mul_assoc] using h fun i => if h : i < n then x ⟨i,h⟩ else 0
lemma PS.tr {n A B} (h : PS n A) (s : ∀ i j, A i j = A j i) (k : PS n B) : 0 ≤ ∑ i ∈ range n, ∑ j ∈ range n, A i j * B i j := by
  have k' : PS n fun i j => B i j + B j i := fun t => by rw [QF_add, QF_t n B]; /-> t : ℕ → ℝ  ⊢ 0 ≤ QF n B t + QF n B t -/ linarith [k t]
  have := ((h.mat s).hadamard (k'.mat fun _ _ => add_comm _ _)).dotProduct_mulVec_nonneg 1
  --> this : 0 ≤ star 1 ⬝ᵥ ((Matrix.of fun i j => A ↑i ↑j).hadamard (Matrix.of fun i j => B ↑i ↑j + B ↑j ↑i)).mulVec 1
  have e : ∑ i ∈ range n, ∑ j ∈ range n, A i j * B j i = ∑ i ∈ range n, ∑ j ∈ range n, A i j * B i j := by
    rw [sum_comm]; scongr; /-> x✝² : x✝³ ∈ range n;  x✝ : x✝¹ ∈ range n  ⊢ A x✝¹ x✝³ * B x✝³ x✝¹ = A x✝³ x✝¹ * B x✝³ x✝¹ -/ rw [s]
  simp [dotProduct, Matrix.mulVec, mul_add, sum_add_distrib] at this
  --> this : 0 ≤ ∑ x, ∑ x_1, A ↑x ↑x_1 * B ↑x ↑x_1 + ∑ x, ∑ x_1, A ↑x ↑x_1 * B ↑x_1 ↑x
  simp only [sum_range] at e ⊢; /-> e : ∑ i, ∑ i_1, A ↑i ↑i_1 * B ↑i_1 ↑i = ∑ i, ∑ i_1, A ↑i ↑i_1 * B ↑i ↑i_1  ⊢ 0 ≤ ∑ i, ∑ i_1, A ↑i ↑i_1 * B ↑i ↑i_1 -/ linarith
lemma ps_gram {E : Type*} [NormedAddCommGroup E] [NormedSpace ℝ E] [FiniteDimensional ℝ E] [MeasureSpace E] [BorelSpace E]
  [(volume : Measure E).IsAddHaarMeasure] (n) (u : ℕ → H E) : PS n fun i j => ip (u i) (u j) := fun t => by
  --> ⊢ 0 ≤ QF n (fun i j => (ip (u i)) (u j)) t
  rw [← bil_sum]; /-> ⊢ 0 ≤ (ip (∑ i ∈ range n, t i • u i)) (∑ i ∈ range n, t i • u i) -/ exact ip_pos _
lemma QF_mv (n A t) : QF n A t = ∑ i ∈ range n, t i * ∑ j ∈ range n, A i j * t j := by simp [QF, mul_sum, mul_assoc]
lemma ex_inv (n) (A : ℕ → ℕ → ℝ) (h : ∀ y : ℕ → ℝ, (∀ i ∈ range n, ∑ j ∈ range n, A i j * y j = 0) → ∑ i ∈ range n, y i ^ 2 ≤ 0) :
    ∃ Y : ℕ → ℕ → ℝ, ∀ t : ℕ → ℝ, ∀ i ∈ range n, ∑ j ∈ range n, A i j * (∑ k ∈ range n, Y j k * t k) = t i := by
  let M := Matrix.of fun i j : Fin n => A i j
  have d : M.det ≠ 0 := fun d => by
    --> d : M.det = 0  ⊢ False
    obtain ⟨x, h0, h1⟩ := Matrix.exists_mulVec_eq_zero_iff.2 d
    --> x : Fin n → ℝ;  h0 : x ≠ 0;  h1 : M.mulVec x = 0
    have := h (fun i => if h : i < n then x ⟨i,h⟩ else 0) fun i hi => by
      --> i : ℕ;  hi : i ∈ range n  ⊢ (∑ j ∈ range n, A i j * if h : j < n then x ⟨j, h⟩ else 0) = 0
      simpa [sum_range, M, Matrix.mulVec, dotProduct] using congrFun h1 ⟨i, mem_range.1 hi⟩
    --> this : ∑ i ∈ range n, (if h : i < n then x ⟨i, h⟩ else 0) ^ 2 ≤ 0
    simp [sum_range] at this
    --> this : ∑ x_1, x x_1 ^ 2 ≤ 0
    exact h0 (funext fun i => by simpa using (single_le_sum (fun i _ => sq_nonneg (x i)) (mem_univ i)).trans this)
  refine ⟨fun i j => if h : i < n ∧ j < n then M⁻¹ ⟨i,h.1⟩ ⟨j,h.2⟩ else 0, fun t i hi => ?_⟩
  --> t : ℕ → ℝ;  i : ℕ;  hi : i ∈ range n
  --> ⊢ ∑ j ∈ range n, A i j * ∑ k ∈ range n, (fun i j => if h : i < n ∧ j < n then M⁻¹ ⟨i, ⋯⟩ ⟨j, ⋯⟩ else 0) j k * t k = t i
  have : M.mulVec (M⁻¹.mulVec fun i => t i) ⟨i, mem_range.1 hi⟩ = t i := by simp [d]
  simpa [sum_range, Matrix.mulVec, dotProduct, M] using this
lemma sum_mul_range {M} [AddCommMonoid M] (a b) (F : ℕ → M) : ∑ x ∈ range (a*b), F x = ∑ i ∈ range a, ∑ j ∈ range b, F (i*b+j) := by
  induction a with
  | zero => simp
  | succ a ih => rw [Nat.succ_mul, sum_range_add, ih, sum_range_succ]
lemma dm {j b : ℕ} (h : j < b) (i) : (i*b+j)/b = i ∧ (i*b+j)%b = j :=
  (Nat.div_mod_unique (by omega)).2 ⟨by ring, h⟩
lemma sum_dm {M} [AddCommMonoid M] (a b) (F : ℕ → ℕ → M) : ∑ x ∈ range (a*b), F (x/b) (x%b) = ∑ i ∈ range a, ∑ j ∈ range b, F i j := by
  rw [sum_mul_range]; refine sum_congr rfl fun i _ => sum_congr rfl fun j h => ?_
  simp only [dm (mem_range.1 h)]
lemma sum_two {M} [AddCommMonoid M] (a) (F : ℕ → M) : ∑ x ∈ range (2*a), F x = ∑ i ∈ range a, (F (2*i) + F (2*i+1)) := by
  simp [mul_comm 2, sum_mul_range, sum_range_succ]
end HP
end

noncomputable section
namespace HP
open MeasureTheory Finset Function Real
abbrev H1 := H Space
abbrev ev (k : Fin 3) : Space := EuclideanSpace.single k 1
/-- `g` is the `k`-th partial derivative of `f`. -/
def HD (k : Fin 3) (f g : Space → ℝ) : Prop := ∀ x, HasDerivAt (fun t : ℝ => f (x + t • ev k)) (g x) 0
section
variable {k : Fin 3} {f f' g g' : Space → ℝ} {s t : ℝ}
lemma HD.cg (h : HD k f f') (e : ∀ x, f' x = g x) : HD k f g := by rwa [← funext e]
lemma HD.const (k c) : HD k (fun _ => c) fun _ => 0 := fun _ => hasDerivAt_const _ _
lemma HD.add (h : HD k f f') (l : HD k g g') : HD k (fun x => f x + g x) fun x => f' x + g' x := fun x => (h x).add (l x)
lemma HD.mul (h : HD k f f') (l : HD k g g') : HD k (fun x => f x * g x) fun x => f' x * g x + f x * g' x := fun x => by
  simpa using (h x).fun_mul (l x)
lemma HD.co (k c) : HD k (fun x => x k - c) fun _ => 1 := fun x => (((hasDerivAt_id' (0:ℝ)).const_add (x k)).sub_const c).congr_of_eventuallyEq (.of_forall (by simp))
lemma HD.nsq (k) (c : Space) : HD k (fun x => ‖x-c‖^2) fun x => 2*(x k - c k) := fun x => by
  refine ((((hasDerivAt_id' (0:ℝ)).smul_const (ev k)).const_add x).sub_const c).norm_sq.congr_deriv ?_
  simp [EuclideanSpace.inner_single_right]
lemma HD.int (h : HD k f f') (a : Dec f) (b : Dec f') : ∫ x, f' x = 0 := by
  have := integral_bilinear_hasLineDerivAt_right_eq_neg_left_of_integrable (μ := volume) (B := ContinuousLinearMap.mul ℝ ℝ)
    (f := fun _ => 1) (f' := fun _ => 0) (g := f) (g' := f') (v := ev k) (by simp) (by simpa using b.int) (by simpa using a.int) (fun x _ => HD.const k 1 x) (fun x _ => h x)
  --> this : ∫ (x : Space), ((ContinuousLinearMap.mul ℝ ℝ) 1) (f' x) = -∫ (x : Space), ((ContinuousLinearMap.mul ℝ ℝ) 0) (f x)
  simpa using this
def ng (s d : ℝ) : ℝ := exp (-π * d / s) / (s * √s)
lemma ng_pos (h : 0 < s) (d) : 0 < ng s d := by unfold ng; /-> ⊢ 0 < rexp (-π * d / s) / (s * √s) -/ positivity
lemma dec_ng (h : 0 < s) (c : Space) : Dec fun x => ng s (‖x-c‖^2) := by
  convert (dec_gauss (div_pos pi_pos h) c).div (s*√s) using 2; unfold ng; /-> ⊢ rexp (-π * ‖x✝ - c‖ ^ 2 / s) / (s * √s) = rexp (-(π / s) * ‖x✝ - c‖ ^ 2) / (s * √s) -/ ring_nf
def N (s : ℝ) (c : Space) : H1 := if h : 0 < s then .mk _ (dec_ng h c) else 0
lemma N_a (h : 0 < s) (c x) : N s c x = ng s (‖x-c‖^2) := by simp [N, h]
lemma N_int (h : 0 < s) (c) : ∫ x, N s c x = 1 := by
  simp only [N_a h]; rw [integral_sub_right_eq_self (fun x : Space => ng s (‖x‖^2))]
  --> ⊢ ∫ (x : Space), ng s (‖x‖ ^ 2) ∂volume = 1
  have e (d) : -π * d / s = -(π/s)*d := by ring
  simp only [ng, integral_div, e]
  --> ⊢ (∫ (a : Space), rexp (-(π / s) * ‖a‖ ^ 2) ∂volume) / (s * √s) = 1
  rw [GaussianFourier.integral_rexp_neg_mul_sq_norm (by positivity), div_div_cancel₀ pi_ne_zero, div_eq_one_iff_eq (by positivity), sqrt_eq_rpow, ← rpow_one_add' h.le] <;> norm_num
def mid (s t : ℝ) (c d : Space) : Space := (t/(s+t)) • c + (s/(s+t)) • d
lemma N_mul (h : 0 < s) (l : 0 < t) (c d) : N s c * N t d = ng (s+t) (‖c-d‖^2) • N (s*t/(s+t)) (mid s t c d) := by
  ext x; simp only [H.mul_a, H.smul_a]; rw [N_a h, N_a l, N_a (by positivity)]
  --> x : Space
  --> ⊢ ng s (‖x - c‖ ^ 2) * ng t (‖x - d‖ ^ 2) = ng (s + t) (‖c - d‖ ^ 2) * ng (s * t / (s + t)) (‖x - mid s t c d‖ ^ 2)
  simp only [ng]; rw [div_mul_div_comm, div_mul_div_comm, ← exp_add, ← exp_add]; congr 1
  --> ⊢ rexp (-π * ‖x - c‖ ^ 2 / s + -π * ‖x - d‖ ^ 2 / t) = rexp (-π * ‖c - d‖ ^ 2 / (s + t) + -π * ‖x - mid s t c d‖ ^ 2 / (s * t / (s + t)))
  · congr 1; simp [nsq, mid, Fin.sum_univ_three]; field_simp; ring
  --> ⊢ s * √s * (t * √t) = (s + t) * √(s + t) * (s * t / (s + t) * √(s * t / (s + t)))
  · rw [sqrt_div (by positivity), sqrt_mul h.le]; /-> ⊢ s * √s * (t * √t) = (s + t) * √(s + t) * (s * t / (s + t) * (√s * √t / √(s + t))) -/ field_simp
lemma N_ip (h : 0 < s) (l : 0 < t) (c d) : ip (N s c) (N t d) = ng (s+t) (‖c-d‖^2) := by
  rw [ip_I, N_mul h l, map_smul, II_a, N_int (by positivity)]; /-> ⊢ ng (s + t) (‖c - d‖ ^ 2) • 1 = ng (s + t) (‖c - d‖ ^ 2) -/ simp
lemma HD.N (h : 0 < s) (k c) : HD k (N s c) fun x => -2*(π/s)*(x k - c k) * N s c x := fun x => by
  --> ⊢ HasDerivAt (fun t => H.fn (HP.N s c) (x + t • ev k)) ((fun x => -2 * (π / s) * (x.ofLp k - c.ofLp k) * H.fn (HP.N s c) x) x) 0
  simp only [N_a h, ng]
  --> ⊢ HasDerivAt (fun t => rexp (-π * ‖x + t • ev k - c‖ ^ 2 / s) / (s * √s)) (… * (rexp (-π * ‖x - c‖ ^ 2 / s) / (s * √s))) 0
  refine ((((HD.nsq k c x).const_mul (-π)).div_const s).exp.div_const _).congr_deriv ?_
  --> ⊢ rexp (-π * (fun x => ‖x - c‖ ^ 2) (x + 0 • ev k) / s) * (-π * (fun x => 2 * (x.ofLp k - c.ofLp k)) x / s) / (s * √s) = … * …
  simp; /-> ⊢ rexp (-(π * ‖x - c‖ ^ 2) / s) * (-(π * (2 * (x.ofLp k - c.ofLp k))) / s) / (s * √s) = -(2 * (π / s) * (x.ofLp k - c.ofLp k) * (rexp (-(π * ‖x - c‖ ^ 2) / s) / (s * √s))) -/ ring
lemma stein (h : 0 < s) (P : Space) (c : ℝ) (d : HD k f f') (a : PB f) (b : PB f') :
    ∫ x, (x k - c) * f x * N s P x = (P k - c) * (∫ x, f x * N s P x) + s/(2*π) * ∫ x, f' x * N s P x := by
  have := (d.mul (HD.N h k P)).int (by dec) (by dec)
  --> this : ∫ (x : Space), f' x * H.fn (N s P) x + f x * (-2 * (π / s) * (x.ofLp k - P.ofLp k) * H.fn (N s P) x) = 0
  have e (x : Space) : (x k - c) * f x * N s P x = (P k - c) * (f x * N s P x) + s/(2*π) * (f' x * N s P x) - s/(2*π) * (f' x * N s P x + f x * (-2*(π/s)*(x k - P k) * N s P x)) := by
    field_simp; /-> ⊢ … * 2 * π = H.fn (N s P) x * (f x * (P.ofLp k - c) * 2 * π + s * f' x - (s * f' x + -(f x * 2 * π * (x.ofLp k - P.ofLp k)))) -/ ring
  rw [icongr e, isub (by dec) (by dec), integral_const_mul, this]; ilin; /-> ⊢ (((P.ofLp k - c) * ∫ (a : Space), f a * H.fn (N s P) a) + s / (2 * π) * ∫ (a : Space), f' a * H.fn (N s P) a) - s / (2 * π) * 0 = ((P.ofLp k - c) * ∫ (a : Space), f a * H.fn (N s P) a) + s / (2 * π) * ∫ (a : Space), f' a * H.fn (N s P) a -/ ring
lemma mom1 (h : 0 < s) (P : Space) (k c) : ∫ x : Space, (x k - c) * N s P x = P k - c := by
  simpa [N_int h] using stein h P c (HD.const k 1) (by dec) (by dec)
lemma mom11 (h : 0 < s) (P : Space) (k c d) : ∫ x : Space, (x k - c) * (x k - d) * N s P x = (P k - c)*(P k - d) + s/(2*π) := by
  simpa [N_int h, mom1 h] using stein h P c (HD.co k d) (by dec) (by dec)
lemma mom2 (h : 0 < s) (P c : Space) : ∫ x, ‖x-c‖^2 * N s P x = ‖P-c‖^2 + 3*(s/(2*π)) := by
  simp only [nsq, sum_mul]; ilin; /-> ⊢ ∑ i, ∫ (x : Space), (x.ofLp i - c.ofLp i) ^ 2 * H.fn (N s P) x = ∑ x, (P.ofLp x - c.ofLp x) ^ 2 + 3 * (s / (2 * π)) -/ simp [pow_two, mom11 h, sum_add_distrib]
lemma mom4 (h : 0 < s) (P c d : Space) : ∫ x, ‖x-c‖^2 * ‖x-d‖^2 * N s P x =
    (‖P-c‖^2 + 3*(s/(2*π))) * (‖P-d‖^2 + 3*(s/(2*π))) + 6*(s/(2*π))^2 + s/π * (‖P-c‖^2+‖P-d‖^2-‖c-d‖^2) := by
  have a (k) := stein h P (c k) (HD.nsq k d) (by dec) (by dec)
  --> a : ∀ (k : Fin 3), ∫ (x : Space), (x.ofLp k - c.ofLp k) * ‖x - d‖ ^ 2 * H.fn (N s P) x = ((P.ofLp k - c.ofLp k) * ∫ (x : Space), ‖x - d‖ ^ 2 * H.fn (N s P) x) + s / (2 * π) * ∫ (x : Space), 2 * (x.ofLp k - d.ofLp k) * H.fn (N s P) x
  have b (k) := stein h P (c k) ((HD.co k (c k)).mul (HD.nsq k d)) (by dec) (by dec)
  --> b : ∀ (k : Fin 3), ∫ (x : Space), (x.ofLp k - c.ofLp k) * ((x.ofLp k - c.ofLp k) * ‖x - d‖ ^ 2) * H.fn (N s P) x = ((P.ofLp k - c.ofLp k) * ∫ (x : Space), (x.ofLp k - c.ofLp k) * ‖x - d‖ ^ 2 * H.fn (N s P) x) + s / (2 * π) * ∫ (x : Space), (1 * ‖x - d‖ ^ 2 + (x.ofLp k - c.ofLp k) * (2 * (x.ofLp k - d.ofLp k))) * H.fn (N s P) x
  have e (x : Space) : ‖x-c‖^2 * ‖x-d‖^2 = ∑ k, (x k - c k) * ((x k - c k) * ‖x-d‖^2) := by rw [nsq x c, sum_mul]; (scongr); /-> x✝¹ : Fin 3;  x✝ : x✝¹ ∈ univ  ⊢ (x.ofLp x✝¹ - c.ofLp x✝¹) ^ 2 * ‖x - d‖ ^ 2 = (x.ofLp x✝¹ - c.ofLp x✝¹) * ((x.ofLp x✝¹ - c.ofLp x✝¹) * ‖x - d‖ ^ 2) -/ ring
  simp only [e, sum_mul]; ilin
  --> ⊢ ∑ i, ∫ (x : Space), (x.ofLp i - c.ofLp i) * ((x.ofLp i - c.ofLp i) * ‖x - d‖ ^ 2) * H.fn (N s P) x = …
  simp only [b, a, one_mul, mul_left_comm _ (2:ℝ), add_mul, mul_assoc (2:ℝ)]; ilin
  simp only [mom2 h, mom1 h, mom11 h]; simp only [nsq, Fin.sum_univ_three]; ring
def lp (κ τ s d : ℝ) := κ + τ * (π/s) * (6 - 4*(π/s)*d)
def AN (κ τ s : ℝ) (c : Space) : H1 := .mk (fun x => lp κ τ s (‖x-c‖^2) * N s c x) (by unfold lp; /-> ⊢ Dec fun x => (κ + τ * (π / s) * (6 - 4 * (π / s) * ‖x - c‖ ^ 2)) * H.fn (N s c) x -/ dec)
lemma AN_AN (h : 0 < s) (l : 0 < t) (κ τ κ' τ' c d) : ip (AN κ τ s c) (AN κ' τ' t d) =
    (lp κ τ (s+t) (‖c-d‖^2) * lp κ' τ' (s+t) (‖c-d‖^2) + τ*τ'*(π/(s+t))^2*(24-32*(π/(s+t))*‖c-d‖^2)) * ng (s+t) (‖c-d‖^2) := by
  have p : 0 < s*t/(s+t) := by positivity
  have e (x) : AN κ τ s c x * AN κ' τ' t d x = ng (s+t) (‖c-d‖^2) * (let n := N (s*t/(s+t)) (mid s t c d) x;
      (κ+6*τ*π/s)*(κ'+6*τ'*π/t)*n - (κ+6*τ*π/s)*(4*τ'*(π/t)^2)*(‖x-d‖^2*n) - (κ'+6*τ'*π/t)*(4*τ*(π/s)^2)*(‖x-c‖^2*n) + (4*τ*(π/s)^2)*(4*τ'*(π/t)^2)*(‖x-c‖^2*‖x-d‖^2*n)) := by
    have := congrArg (fun u : H1 => lp κ τ s (‖x-c‖^2) * lp κ' τ' t (‖x-d‖^2) * u x) (N_mul h l c d)
    --> this : lp κ τ s (‖x - c‖ ^ 2) * lp κ' τ' t (‖x - d‖ ^ 2) * H.fn (N s c * N t d) x = lp κ τ s (‖x - c‖ ^ 2) * lp κ' τ' t (‖x - d‖ ^ 2) * H.fn (ng (s + t) (‖c - d‖ ^ 2) • N (s * t / (s + t)) (mid s t c d)) x
    simp only [AN, H.mk_a, H.mul_a, H.smul_a, lp] at this ⊢; /-> this : (κ + τ * (π / s) * (6 - 4 * (π / s) * ‖x - c‖ ^ 2)) * (κ' + τ' * (π / t) * (6 - 4 * (π / t) * ‖x - d‖ ^ 2)) * (H.fn (N s c) x * H.fn (N t d) x) = (κ + τ * (π / s) * (6 - 4 * (π / s) * ‖x - c‖ ^ 2)) * (κ' + τ' * (π / t) * (6 - 4 * (π / t) * ‖x - d‖ ^ 2)) * (ng (s + t) (‖c - d‖ ^ 2) * H.fn (N (s * t / (s + t)) (mid s t c d)) x)  ⊢ (long) -/ linear_combination this
  rw [ip_a, icongr e]; ilin; rw [mom4 p, mom2 p, mom2 p, N_int p, mul_comm]; congr 1
  have a : ‖mid s t c d - c‖^2 = (s/(s+t))^2*‖c-d‖^2 := by simp [nsq, mid, Fin.sum_univ_three]; field_simp; /-> ⊢ (t * c.ofLp 0 + s * d.ofLp 0 - (s + t) * c.ofLp 0) ^ 2 + (t * c.ofLp 1 + s * d.ofLp 1 - (s + t) * c.ofLp 1) ^ 2 + (t * c.ofLp 2 + s * d.ofLp 2 - (s + t) * c.ofLp 2) ^ 2 = s ^ 2 * ((c.ofLp 0 - d.ofLp 0) ^ 2 + (c.ofLp 1 - d.ofLp 1) ^ 2 + (c.ofLp 2 - d.ofLp 2) ^ 2) -/ ring
  have b : ‖mid s t c d - d‖^2 = (t/(s+t))^2*‖c-d‖^2 := by simp [nsq, mid, Fin.sum_univ_three]; field_simp; /-> ⊢ (t * c.ofLp 0 + s * d.ofLp 0 - (s + t) * d.ofLp 0) ^ 2 + (t * c.ofLp 1 + s * d.ofLp 1 - (s + t) * d.ofLp 1) ^ 2 + (t * c.ofLp 2 + s * d.ofLp 2 - (s + t) * d.ofLp 2) ^ 2 = t ^ 2 * ((c.ofLp 0 - d.ofLp 0) ^ 2 + (c.ofLp 1 - d.ofLp 1) ^ 2 + (c.ofLp 2 - d.ofLp 2) ^ 2) -/ ring
  simp only [a, b, lp]; field_simp; ring
lemma AN_N (h : 0 < s) (l : 0 < t) (κ τ c d) : ip (AN κ τ s c) (N t d) = lp κ τ (s+t) (‖c-d‖^2) * ng (s+t) (‖c-d‖^2) := by
  rw [show N t d = AN 1 0 t d by ext; simp [AN, lp], AN_AN h l]; /-> ⊢ (lp κ τ (s + t) (‖c - d‖ ^ 2) * lp 1 0 (s + t) (‖c - d‖ ^ 2) + τ * 0 * (π / (s + t)) ^ 2 * (24 - 32 * (π / (s + t)) * ‖c - d‖ ^ 2)) * ng (s + t) (‖c - d‖ ^ 2) = … -/ simp [lp]

def Good (u : H1) (u' : Fin 3 → H1) := ∀ k, HD k u (u' k)
lemma Good.add {u u' v v'} (h : Good u u') (l : Good v v') : Good (u+v) (u'+v') := fun k x => by simpa using (h k).add (l k) x
lemma Good.smul {u u'} (h : Good u u') (c : ℝ) : Good (c•u) (c•u') := fun k x => by simpa using (h k x).const_mul c
def aa (κ τ : ℝ) (u : H1) (u' : Fin 3 → H1) (v : H1) (v' : Fin 3 → H1) := κ * ip u v + τ * ∑ k, ip (u' k) (v' k)
/-- `r = (κ - τ Δ) y` weakly. -/
def Rep (κ τ : ℝ) (y r : H1) := ∃ y', Good y y' ∧ ∀ w w', Good w w' → aa κ τ y y' w w' = ip r w
lemma Rep.add {κ τ y r z q} (h : Rep κ τ y r) (l : Rep κ τ z q) : Rep κ τ (y+z) (r+q) := by
  obtain ⟨a, b, c⟩ := h; obtain ⟨d, e, f⟩ := l
  --> a : Fin 3 → H1;  b : Good y a
  --> c : ∀ (w : H1) (w' : Fin 3 → H1), Good w w' → aa κ τ y a w w' = (ip r) w;  d : Fin 3 → H1
  --> e : Good z d;  f : ∀ (w : H1) (w' : Fin 3 → H1), Good w w' → aa κ τ z d w w' = (ip q) w
  refine ⟨_, b.add e, fun w w' g => ?_⟩
  --> w : H1;  w' : Fin 3 → H1;  g : Good w w'  ⊢ aa κ τ (y + z) (a + d) w w' = (ip (r + q)) w
  simp [← c w w' g, ← f w w' g, aa, sum_add_distrib]; /-> ⊢ κ * ((ip y) w + (ip z) w) + τ * (∑ x, (ip (a x)) (w' x) + ∑ x, (ip (d x)) (w' x)) = κ * (ip y) w + τ * ∑ x, (ip (a x)) (w' x) + (κ * (ip z) w + τ * ∑ x, (ip (d x)) (w' x)) -/ ring
lemma Rep.smul {κ τ y r} (h : Rep κ τ y r) (t : ℝ) : Rep κ τ (t•y) (t•r) := by
  obtain ⟨a, b, c⟩ := h
  --> a : Fin 3 → H1;  b : Good y a
  --> c : ∀ (w : H1) (w' : Fin 3 → H1), Good w w' → aa κ τ y a w w' = (ip r) w
  refine ⟨_, b.smul t, fun w w' g => ?_⟩
  --> w : H1;  w' : Fin 3 → H1;  g : Good w w'  ⊢ aa κ τ (t • y) (t • a) w w' = (ip (t • r)) w
  simp [← c w w' g, aa, ← mul_sum]; /-> ⊢ κ * (t * (ip y) w) + τ * (t * ∑ i, (ip (a i)) (w' i)) = t * (κ * (ip y) w + τ * ∑ i, (ip (a i)) (w' i)) -/ ring
lemma Rep.sum {κ τ} {y r : ℕ → H1} (h : ∀ i, Rep κ τ (y i) (r i)) (n) (t : ℕ → ℝ) : Rep κ τ (∑ i ∈ range n, t i • y i) (∑ i ∈ range n, t i • r i) := by
  induction n with
  --> ⊢ Rep κ τ (∑ i ∈ range 0, t i • y i) (∑ i ∈ range 0, t i • r i)
  | zero => simpa using (h 0).smul 0
  --> ih : Rep κ τ (∑ i ∈ range n, t i • y i) (∑ i ∈ range n, t i • r i)
  --> ⊢ Rep κ τ (∑ i ∈ range (n + 1), t i • y i) (∑ i ∈ range (n + 1), t i • r i)
  | succ n ih => simpa [sum_range_succ] using ih.add ((h n).smul _)
lemma Rep.N (h : 0 < s) (κ τ c) : Rep κ τ (N s c) (AN κ τ s c) := by
  refine ⟨fun k => .mk (fun x => -2*(π/s)*(x k - c k) * HP.N s c x) (by dec), fun k => (HD.N h k c).cg (by simp), fun w w' g => ?_⟩
  --> w : H1;  w' : Fin 3 → H1;  g : Good w w'
  --> ⊢ aa κ τ (HP.N s c) (fun k => H.mk (fun x => -2 * (π / s) * (x.ofLp k - c.ofLp k) * H.fn (HP.N s c) x) ⋯) w w' = (ip (AN κ τ s c)) w
  have a (k) := ((((HD.const k (-2*(π/s))).mul (HD.co k (c k))).mul (HD.N h k c)).mul (g k)).int (by dec) (by dec)
  --> a : ∀ (k : Fin 3), ∫ (x : Space), ((0 * (x.ofLp k - c.ofLp k) + -2 * (π / s) * 1) * H.fn (HP.N s c) x + -2 * (π / s) * (x.ofLp k - c.ofLp k) * (-2 * (π / s) * (x.ofLp k - c.ofLp k) * H.fn (HP.N s c) x)) * H.fn w x + -2 * (π / s) * (x.ofLp k - c.ofLp k) * H.fn (HP.N s c) x * H.fn (w' k) x = 0
  have b := congrArg (τ * ·) (sum_eq_zero (s := univ) fun k _ => a k)
  --> b : τ * ∑ x, ∫ (x_1 : Space), ((0 * (x_1.ofLp x - c.ofLp x) + -2 * (π / s) * 1) * H.fn (HP.N s c) x_1 + -2 * (π / s) * (x_1.ofLp x - c.ofLp x) * (-2 * (π / s) * (x_1.ofLp x - c.ofLp x) * H.fn (HP.N s c) x_1)) * H.fn w x_1 + -2 * (π / s) * (x_1.ofLp x - c.ofLp x) * H.fn (HP.N s c) x_1 * H.fn (w' x) x_1 = τ * 0
  simp only [aa, ip_a, AN, H.mk_a, lp, mul_zero] at b ⊢
  --> b : τ * ∑ x, ∫ (x_1 : Space), ((0 * (x_1.ofLp x - c.ofLp x) + -2 * (π / s) * 1) * H.fn (HP.N s c) x_1 + -2 * (π / s) * (x_1.ofLp x - c.ofLp x) * (-2 * (π / s) * (x_1.ofLp x - c.ofLp x) * H.fn (HP.N s c) x_1)) * H.fn w x_1 + -2 * (π / s) * (x_1.ofLp x - c.ofLp x) * H.fn (HP.N s c) x_1 * H.fn (w' x) x_1 = 0
  --> ⊢ (κ * ∫ (x : Space), H.fn (HP.N s c) x * H.fn w x) + τ * ∑ k, ∫ (x : Space), … * H.fn (w' k) x = ∫ (x : Space), (κ + τ * (π / s) * (6 - 4 * (π / s) * ‖x - c‖ ^ 2)) * H.fn (HP.N s c) x * H.fn w x
  rw [← isum _ (by intro; dec), ← integral_const_mul] at b ⊢
  --> b : ∫ (a : Space), τ * ∑ i, (((0 * (a.ofLp i - c.ofLp i) + -2 * (π / s) * 1) * H.fn (HP.N s c) a + -2 * (π / s) * (a.ofLp i - c.ofLp i) * (-2 * (π / s) * (a.ofLp i - c.ofLp i) * H.fn (HP.N s c) a)) * H.fn w a + -2 * (π / s) * (a.ofLp i - c.ofLp i) * H.fn (HP.N s c) a * H.fn (w' i) a) = 0
  --> ⊢ (∫ (a : Space), κ * (H.fn (HP.N s c) a * H.fn w a)) + τ * ∫ (x : Space), ∑ i, -2 * (π / s) * (x.ofLp i - c.ofLp i) * H.fn (HP.N s c) x * H.fn (w' i) x = …
  rw [← integral_const_mul, ← iadd (by dec) (by dec), ← sub_eq_zero, ← isub (by dec) (by dec)]
  --> ⊢ ∫ (x : Space), κ * (H.fn (HP.N s c) x * H.fn w x) + τ * … - … = 0
  refine (icongr fun x => ?_).trans b
  --> x : Space
  --> ⊢ … = τ * ∑ i, (((0 * (x.ofLp i - c.ofLp i) + -2 * (π / s) * 1) * H.fn (HP.N s c) x + -2 * (π / s) * (x.ofLp i - c.ofLp i) * (-2 * (π / s) * (x.ofLp i - c.ofLp i) * H.fn (HP.N s c) x)) * H.fn w x + -2 * (π / s) * (x.ofLp i - c.ofLp i) * H.fn (HP.N s c) x * H.fn (w' i) x)
  simp only [nsq, Fin.sum_univ_three]; ring
lemma pb_inv {E} [NormedAddCommGroup E] (h : 0 < s) (T : E → Space) (c : Continuous T) : PB fun x => (‖T x‖^2+s)⁻¹ :=
  pb_of_bd (Continuous.inv₀ (by fun_prop) fun _ => by positivity) s⁻¹ fun x => by rw [abs_of_pos (by positivity)]; gcongr; /-> ⊢ s ≤ ‖T x‖ ^ 2 + s -/ simp
lemma hardy {u u'} (g : Good u u') (h : 0 < s) (c : Space) : ∫ x, (‖x-c‖^2+s)⁻¹ * u x ^ 2 ≤ ∫ x, 4 * ∑ k, u' k x ^ 2 := by
  have p := pb_inv h (fun x => x - c) (by fun_prop)
  --> p : PB fun x => (‖x - c‖ ^ 2 + s)⁻¹
  have d (k) : HD k (fun x => (‖x-c‖^2+s)⁻¹) fun x => -(2*(x k - c k)) * ((‖x-c‖^2+s)⁻¹)^2 := fun x =>
    (((HD.nsq k c x).add_const s).inv (by positivity)).congr_deriv (by simp [div_eq_mul_inv])
  have a (k) := (((HD.co k (c k)).mul (d k)).mul ((g k).mul (g k))).int (by dec) (by dec)
  --> a : ∀ (k : Fin 3), ∫ (x : Space), (1 * (‖x - c‖ ^ 2 + s)⁻¹ + (x.ofLp k - c.ofLp k) * (-(2 * (x.ofLp k - c.ofLp k)) * (‖x - c‖ ^ 2 + s)⁻¹ ^ 2)) * (H.fn u x * H.fn u x) + (x.ofLp k - c.ofLp k) * (‖x - c‖ ^ 2 + s)⁻¹ * (H.fn (u' k) x * H.fn u x + H.fn u x * H.fn (u' k) x) = 0
  have b := congrArg (-2 * ·) (sum_eq_zero (s := univ) fun k _ => a k)
  --> b : -2 * ∑ x, ∫ (x_1 : Space), (1 * (‖x_1 - c‖ ^ 2 + s)⁻¹ + (x_1.ofLp x - c.ofLp x) * (-(2 * (x_1.ofLp x - c.ofLp x)) * (‖x_1 - c‖ ^ 2 + s)⁻¹ ^ 2)) * (H.fn u x_1 * H.fn u x_1) + (x_1.ofLp x - c.ofLp x) * (‖x_1 - c‖ ^ 2 + s)⁻¹ * (H.fn (u' x) x_1 * H.fn u x_1 + H.fn u x_1 * H.fn (u' x) x_1) = -2 * 0
  simp only [mul_zero] at b
  --> b : -2 * ∑ x, ∫ (x_1 : Space), (1 * (‖x_1 - c‖ ^ 2 + s)⁻¹ + (x_1.ofLp x - c.ofLp x) * (-(2 * (x_1.ofLp x - c.ofLp x)) * (‖x_1 - c‖ ^ 2 + s)⁻¹ ^ 2)) * (H.fn u x_1 * H.fn u x_1) + (x_1.ofLp x - c.ofLp x) * (‖x_1 - c‖ ^ 2 + s)⁻¹ * (H.fn (u' x) x_1 * H.fn u x_1 + H.fn u x_1 * H.fn (u' x) x_1) = 0
  rw [← isum _ (by intro; dec), ← integral_const_mul] at b
  --> b : ∫ (a : Space), -2 * ∑ i, ((1 * (‖a - c‖ ^ 2 + s)⁻¹ + (a.ofLp i - c.ofLp i) * (-(2 * (a.ofLp i - c.ofLp i)) * (‖a - c‖ ^ 2 + s)⁻¹ ^ 2)) * (H.fn u a * H.fn u a) + (a.ofLp i - c.ofLp i) * (‖a - c‖ ^ 2 + s)⁻¹ * (H.fn (u' i) a * H.fn u a + H.fn u a * H.fn (u' i) a)) = 0
  rw [← sub_nonneg, ← isub (by dec) (by dec), ← b]
  --> ⊢ ∫ (a : Space), -2 * ∑ i, ((1 * (‖a - c‖ ^ 2 + s)⁻¹ + (a.ofLp i - c.ofLp i) * (-(2 * (a.ofLp i - c.ofLp i)) * (‖a - c‖ ^ 2 + s)⁻¹ ^ 2)) * (H.fn u a * H.fn u a) + (a.ofLp i - c.ofLp i) * (‖a - c‖ ^ 2 + s)⁻¹ * (H.fn (u' i) a * H.fn u a + H.fn u a * H.fn (u' i) a)) ≤ ∫ (x : Space), 4 * ∑ k, H.fn (u' k) x ^ 2 - (‖x - c‖ ^ 2 + s)⁻¹ * H.fn u x ^ 2
  refine imono (fun x => ?_)
  --> x : Space
  --> ⊢ -2 * ∑ i, ((1 * (‖x - c‖ ^ 2 + s)⁻¹ + (x.ofLp i - c.ofLp i) * (-(2 * (x.ofLp i - c.ofLp i)) * (‖x - c‖ ^ 2 + s)⁻¹ ^ 2)) * (H.fn u x * H.fn u x) + (x.ofLp i - c.ofLp i) * (‖x - c‖ ^ 2 + s)⁻¹ * (H.fn (u' i) x * H.fn u x + H.fn u x * H.fn (u' i) x)) ≤ …
  have e : (‖x-c‖^2+s)⁻¹ * (‖x-c‖^2+s) = 1 := by field_simp
  generalize (‖x-c‖^2+s)⁻¹ = q at e ⊢
  --> q : ℝ;  e : q * (‖x - c‖ ^ 2 + s) = 1
  --> ⊢ -2 * ∑ i, ((1 * q + (x.ofLp i - c.ofLp i) * (-(2 * (x.ofLp i - c.ofLp i)) * q ^ 2)) * (H.fn u x * H.fn u x) + (x.ofLp i - c.ofLp i) * q * …) ≤ 4 * ∑ k, H.fn (u' k) x ^ 2 - q * H.fn u x ^ 2
  have : 0 ≤ s*(q*u x)^2 + ∑ k, (2*u' k x - (x k - c k)*q*u x)^2 := by positivity
  have : 0 ≤ s*(q*u x)^2 + ∑ k, (2*u' k x + (x k - c k)*q*u x)^2 + 4*(s*(q*u x)^2) := by positivity
  simp only [nsq, Fin.sum_univ_three] at e this ⊢
  --> e : q * ((x.ofLp 0 - c.ofLp 0) ^ 2 + (x.ofLp 1 - c.ofLp 1) ^ 2 + (x.ofLp 2 - c.ofLp 2) ^ 2 + s) = 1
  --> this : 0 ≤ s * (q * H.fn u x) ^ 2 + ((2 * H.fn (u' 0) x + (x.ofLp 0 - c.ofLp 0) * q * H.fn u x) ^ 2 + (2 * H.fn (u' 1) x + (x.ofLp 1 - c.ofLp 1) * q * H.fn u x) ^ 2 + (2 * H.fn (u' 2) x + (x.ofLp 2 - c.ofLp 2) * q * H.fn u x) ^ 2) + 4 * (s * (q * H.fn u x) ^ 2)
  --> ⊢ (long)
  linear_combination this + 5*q*u x^2*e
end

def g1 (s c t : ℝ) := exp (-(π/s) * (t-c)^2) / √s
lemma dec_g1 {s} (h : 0 < s) (c) : Dec fun t => g1 s c t := by simpa [g1] using (dec_gauss (div_pos pi_pos h) c).div √s
lemma g1_pos (s c t) : 0 ≤ g1 s c t := by unfold g1; /-> ⊢ 0 ≤ rexp (-(π / s) * (t - c) ^ 2) / √s -/ positivity
lemma g1_int {s} (h : 0 < s) (c) : ∫ t, g1 s c t = 1 := by
  simp only [g1, integral_div]
  --> ⊢ (∫ (a : ℝ), rexp (-(π / s) * (a - c) ^ 2)) / √s = 1
  rw [integral_sub_right_eq_self (fun t => exp (-(π/s)*t^2)), integral_gaussian, div_div_cancel₀ pi_ne_zero, div_self (by positivity)]
lemma poin0 {s} (h : 0 < s) (c) {f f' : ℝ → ℝ} (a : Dec fun t => f t) (b : Dec fun t => f' t) (d : ∀ t, HasDerivAt f (f' t) t) :
    ∫ t, (f t - f c)^2 * g1 s c t ≤ s/(2*π) * ∫ t, f' t ^2 * g1 s c t := by
  have a' := a.pb; have b' := b.pb; have g := dec_g1 h c
  --> a' : PB fun t => f t;  b' : PB fun t => f' t;  g : Dec fun t => g1 s c t
  have q0 : dslope f c c = f' c := by simp [(d c).deriv]
  have q1 (t) (n : t ≠ c) : dslope f c t = (f t - f c)/(t-c) := by rw [dslope_of_ne _ n, slope_def_field]
  have q : PB fun t => dslope f c t := by
    obtain ⟨C, hC⟩ := b.bd
    --> C : ℝ;  hC : ∀ (x : ℝ), |f' x| ≤ C
    refine pb_of_bd (continuousOn_univ.1 ((continuousOn_dslope (by simp)).2 ⟨a.1.continuousOn, (d c).differentiableAt⟩)) C fun t => ?_
    --> t : ℝ  ⊢ |dslope f c t| ≤ C
    by_cases n : t = c
    --> n : t = c
    · rw [n, q0]; /-> ⊢ |f' c| ≤ C -/ exact hC c
    --> n : ¬t = c
    · rw [q1 t n, abs_div, div_le_iff₀ (by simpa [sub_eq_zero])]
      --> ⊢ |f t - f c| ≤ C * |t - c|
      exact convex_univ.norm_image_sub_le_of_norm_hasDerivWithin_le (fun t _ => (d t).hasDerivWithinAt) (fun t _ => hC t) trivial trivial
  generalize dslope f c = Q at *
  --> Q : ℝ → ℝ;  q0 : Q c = f' c;  q1 : ∀ (t : ℝ), t ≠ c → Q t = (f t - f c) / (t - c)
  --> q : PB fun t => Q t
  have d1 (t) : HasDerivAt (fun t => (f t - f c)^2/(t-c)) (2*f' t*Q t - Q t^2) t := by
    by_cases n : t = c
    --> n : t = c
    · rw [n, q0, hasDerivAt_iff_tendsto_slope]
      --> ⊢ Filter.Tendsto (slope … c) (nhdsWithin c {c}ᶜ) (nhds (2 * f' c * f' c - f' c ^ 2))
      convert (hasDerivAt_iff_tendsto_slope.1 (d c)).pow 2 using 2
      --> ⊢ slope (fun t => (f t - f c) ^ 2 / (t - c)) c x✝ = slope f c x✝ ^ 2
      · simp [slope_def_field, div_pow, div_div, ← pow_two]
      --> ⊢ 2 * f' c * f' c - f' c ^ 2 = f' c ^ 2
      · ring
    --> n : ¬t = c
    · have := sub_ne_zero.2 n
      --> this : t - c ≠ 0
      refine ((((d t).sub_const _).fun_pow 2).div ((hasDerivAt_id' t).sub_const c) this).congr_deriv ?_
      --> ⊢ (↑2 * (f t - f c) ^ (2 - 1) * f' t * (t - c) - (f t - f c) ^ 2 * 1) / (t - c) ^ 2 = 2 * f' t * Q t - Q t ^ 2
      simp [q1 t n]; /-> ⊢ (2 * (f t - f c) * f' t * (t - c) - (f t - f c) ^ 2) / (t - c) ^ 2 = 2 * f' t * ((f t - f c) / (t - c)) - ((f t - f c) / (t - c)) ^ 2 -/ field_simp
  have d2 (t) : HasDerivAt (fun t => s/(2*π) * ((f t - f c)^2/(t-c) * g1 s c t)) ((s/(2*π) * (2*f' t*Q t - Q t^2) - (f t - f c)^2) * g1 s c t) t := by
    refine (((d1 t).mul (((((hasDerivAt_id' t).sub_const c).fun_pow 2).const_mul (-(π/s))).exp.div_const √s)).const_mul _).congr_deriv ?_
    --> ⊢ s / (2 * π) * ((2 * f' t * Q t - Q t ^ 2) * (rexp (-(π / s) * (t - c) ^ 2) / √s) + (f t - f c) ^ 2 / (t - c) * (rexp (-(π / s) * (t - c) ^ 2) * (-(π / s) * (↑2 * (t - c) ^ (2 - 1) * 1)) / √s)) = … * g1 s c t
    by_cases n : t = c
    --> n : t = c
    · simp [n, g1]; /-> ⊢ s / (2 * π) * ((2 * f' c * Q c - Q c ^ 2) * (√s)⁻¹) = s / (2 * π) * (2 * f' c * Q c - Q c ^ 2) * (√s)⁻¹ -/ ring
    --> n : ¬t = c
    · have := sub_ne_zero.2 n
      --> this : t - c ≠ 0
      simp [g1]; field_simp; /-> ⊢ s * Q t * (2 * f' t - Q t) + -(2 * π * (f t - f c) ^ 2) = s * Q t * (2 * f' t - Q t) - 2 * π * (f t - f c) ^ 2 -/ ring
  have p : PB fun t => (f t - f c)^2/(t-c) := by
    convert (a'.sub (PB.const (f c))).mul q using 2 with t
    --> t : ℝ  ⊢ (f t - f c) ^ 2 / (t - c) = (f t - f c) * Q t
    by_cases n : t = c
    --> n : t = c
    · simp [n]
    --> n : ¬t = c
    · rw [q1 t n]; /-> ⊢ (f t - f c) ^ 2 / (t - c) = (f t - f c) * ((f t - f c) / (t - c)) -/ ring
  have z := integral_eq_zero_of_hasDerivAt_of_integrable d2 (Dec.int (by dec)) (Dec.int (by dec))
  --> z : ∫ (x : ℝ), (s / (2 * π) * (2 * f' x * Q x - Q x ^ 2) - (f x - f c) ^ 2) * g1 s c x = 0
  rw [← integral_const_mul, ← sub_nonneg, ← isub (by dec) (by dec), ← z]
  --> ⊢ ∫ (x : ℝ), (s / (2 * π) * (2 * f' x * Q x - Q x ^ 2) - (f x - f c) ^ 2) * g1 s c x ≤ ∫ (x : ℝ), s / (2 * π) * (f' x ^ 2 * g1 s c x) - (f x - f c) ^ 2 * g1 s c x
  refine imono fun t => ?_
  --> t : ℝ
  --> ⊢ (s / (2 * π) * (2 * f' t * Q t - Q t ^ 2) - (f t - f c) ^ 2) * g1 s c t ≤ s / (2 * π) * (f' t ^ 2 * g1 s c t) - (f t - f c) ^ 2 * g1 s c t
  linear_combination s/(2*π) * mul_nonneg (sq_nonneg (f' t - Q t)) (g1_pos s c t)
instance : (volume : Measure (ℝ × ℝ)).IsAddHaarMeasure := Measure.prod.instIsAddHaarMeasure _ _
lemma Dec.prod {E F} [NormedAddCommGroup E] [NormedAddCommGroup F] {f : E → ℝ} {g : F → ℝ} (a : Dec f) (b : Dec g) : Dec fun q : E × F => f q.1 * g q.2 :=
  a.tens b _ _ continuous_fst continuous_snd fun x => by simp [Prod.norm_def]
lemma poin1 {s} (h : 0 < s) (c) {f f' : ℝ → ℝ} (a : Dec fun t => f t) (b : Dec fun t => f' t) (d : ∀ t, HasDerivAt f (f' t) t) :
    ∫ q : ℝ × ℝ, (f q.1 - f q.2)^2 * (g1 s c q.1 * g1 s c q.2) ≤ ∫ q : ℝ × ℝ, s/π * f' q.1 ^2 * (g1 s c q.1 * g1 s c q.2) := by
  have a' := a.pb; have g := dec_g1 h c
  --> a' : PB fun t => f t;  g : Dec fun t => g1 s c t
  let F (n : ℕ) (t) := (f t - f c)^n * g1 s c t
  have D (n) : Dec (F n) := by
    induction n with
    --> ⊢ Dec (F 0)
    | zero => simpa [F]
    --> ih : Dec (F n)  ⊢ Dec (F (n + 1))
    | succ n ih => convert ih.mul (a'.sub (PB.const (f c))) using 2; simp only [F]; /-> ⊢ (f x✝ - f c) ^ (n + 1) * g1 s c x✝ = (f x✝ - f c) ^ n * g1 s c x✝ * (f x✝ - f c) -/ ring
  have D2 (n m) := (D n).prod (D m)
  --> D2 : ∀ (n m : ℕ), Dec fun q => F n q.1 * F m q.2
  have e (q : ℝ × ℝ) : (f q.1 - f q.2)^2 * (g1 s c q.1 * g1 s c q.2) = F 2 q.1 * F 0 q.2 + F 0 q.1 * F 2 q.2 - 2*(F 1 q.1 * F 1 q.2) := by simp only [F]; /-> ⊢ … = (f q.1 - f c) ^ 2 * g1 s c q.1 * ((f q.2 - f c) ^ 0 * g1 s c q.2) + (f q.1 - f c) ^ 0 * g1 s c q.1 * ((f q.2 - f c) ^ 2 * g1 s c q.2) - 2 * ((f q.1 - f c) ^ 1 * g1 s c q.1 * ((f q.2 - f c) ^ 1 * g1 s c q.2)) -/ ring
  rw [icongr e, isub ((D2 _ _).add (D2 _ _)) ((D2 _ _).mul' (PB.const _)), iadd (D2 _ _) (D2 _ _), integral_const_mul]
  --> ⊢ ((∫ (x : ℝ × ℝ), F 2 x.1 * F 0 x.2) + ∫ (x : ℝ × ℝ), F 0 x.1 * F 2 x.2) - 2 * ∫ (a : ℝ × ℝ), F 1 a.1 * F 1 a.2 ≤ …
  simp only [Measure.volume_eq_prod, integral_prod_mul, ← mul_assoc]
  --> ⊢ (((∫ (x : ℝ), F 2 x) * ∫ (y : ℝ), F 0 y) + (∫ (y : ℝ), F 0 y) * ∫ (x : ℝ), F 2 x) - (2 * ∫ (x : ℝ), F 1 x) * ∫ (x : ℝ), F 1 x ≤ ∫ (q : ℝ × ℝ), s / π * f' q.1 ^ 2 * g1 s c q.1 * g1 s c q.2 ∂volume.prod volume
  rw [integral_prod_mul (fun t => s/π*f' t^2*g1 s c t)]
  --> ⊢ … ≤ (∫ (x : ℝ), s / π * f' x ^ 2 * g1 s c x ∂volume) * ∫ (y : ℝ), g1 s c y
  simp only [F, pow_zero, one_mul, g1_int h, mul_assoc, integral_const_mul]
  --> ⊢ ((∫ (x : ℝ), (f x - f c) ^ 2 * g1 s c x) * 1 + ∫ (x : ℝ), (f x - f c) ^ 2 * g1 s c x) - 2 * ((∫ (x : ℝ), (f x - f c) ^ 1 * g1 s c x) * ∫ (x : ℝ), (f x - f c) ^ 1 * g1 s c x) ≤ s / π * ((∫ (a : ℝ), f' a ^ 2 * g1 s c a ∂volume) * 1)
  linear_combination 2 * poin0 h c a b d + 2 * sq_nonneg (∫ t, (f t - f c)^1 * g1 s c t)
abbrev PP := Fin 3 → ℝ × ℝ
def swp (S : Finset (Fin 3)) (p : PP) : PP := fun k => (if k ∈ S then Prod.swap else id) (p k)
def px1 (p : PP) : Space := .toLp 2 fun k => (p k).1
def px2 (p : PP) : Space := .toLp 2 fun k => (p k).2
lemma int_pp (f g : Space → ℝ) : ∫ p, f (px1 p) * g (px2 p) = (∫ x, f x) * ∫ x, g x := by
  have m := (PiLp.volume_preserving_toLp (Fin 3)).integral_comp (G := ℝ) (MeasurableEquiv.toLp 2 _).measurableEmbedding
  --> m : ∀ (g : WithLp 2 (Fin 3 → ℝ) → ℝ), ∫ (x : Fin 3 → ℝ), g (WithLp.toLp 2 x) ∂volume = ∫ (y : WithLp 2 (Fin 3 → ℝ)), g y ∂volume
  rw [← m, ← m, ← integral_prod_mul, ← Measure.volume_eq_prod, ← (volume_measurePreserving_arrowProdEquivProdArrow ℝ ℝ (Fin 3)).integral_comp']; /-> ⊢ ∫ (p : PP), f (px1 p) * g (px2 p) = ∫ (x : Fin 3 → ℝ × ℝ), f (WithLp.toLp 2 ((MeasurableEquiv.arrowProdEquivProdArrow ℝ ℝ (Fin 3)) x).1) * g (WithLp.toLp 2 ((MeasurableEquiv.arrowProdEquivProdArrow ℝ ℝ (Fin 3)) x).2) ∂volume -/ rfl
lemma int_swp (S) {F : PP → ℝ} (h : Dec F) : ∫ p, F (swp S p) = ∫ p, F p := by
  have m : MeasurePreserving (swp S) := volume_preserving_pi fun k => by split_ifs; /-> k : Fin 3;  h✝ : k ∈ S  ⊢ MeasurePreserving Prod.swap volume volume -/ exacts [Measure.measurePreserving_swap, .id _]
  rw [← integral_map m.aemeasurable h.1.aestronglyMeasurable, m.map_eq]
/-- The Gaussian Poincaré inequality. -/
lemma poin {s} (h : 0 < s) (c) {u u'} (g : Good u u') :
    ip (N s c * u) u ≤ s/(2*π) * ∑ k, ip (N s c * u' k) (u' k) + ip (N s c) u ^ 2 := by
  obtain ⟨W, hW⟩ : ∃ W : H PP, ∀ p, W p = N s c (px1 p) * N s c (px2 p) := by
    refine ⟨.mk _ ((N s c).dec.tens (N s c).dec px1 px2 (by unfold px1; fun_prop) (by unfold px2; fun_prop) fun p => ?_), by simp⟩
    --> p : PP  ⊢ ‖p‖ ≤ ‖px1 p‖ + ‖px2 p‖
    refine (pi_norm_le_iff_of_nonneg (by positivity)).2 fun k => ?_
    --> k : Fin 3  ⊢ ‖p k‖ ≤ ‖px1 p‖ + ‖px2 p‖
    grw [← PiLp.norm_apply_le (px1 p) k, ← PiLp.norm_apply_le (px2 p) k]; /-> ⊢ ‖p k‖ ≤ ‖(px1 p).ofLp k‖ + ‖(px2 p).ofLp k‖ -/ simp [px1, px2, Prod.norm_def]
  have Np (x) : N s c x = ∏ k, g1 s (c k) (x k) := by
    simp only [N_a h, ng, g1, nsq, Fin.sum_univ_three, Fin.prod_univ_three, div_mul_div_comm, ← exp_add, mul_self_sqrt h.le]; /-> ⊢ rexp (-π * ((x.ofLp 0 - c.ofLp 0) ^ 2 + (x.ofLp 1 - c.ofLp 1) ^ 2 + (x.ofLp 2 - c.ofLp 2) ^ 2) / s) / (s * √s) = rexp (-(π / s) * (x.ofLp 0 - c.ofLp 0) ^ 2 + -(π / s) * (x.ofLp 1 - c.ofLp 1) ^ 2 + -(π / s) * (x.ofLp 2 - c.ofLp 2) ^ 2) / (s * √s) -/ ring_nf
  have Wp (p) : W p = ∏ k, (g1 s (c k) (p k).1 * g1 s (c k) (p k).2) := by simp [hW, Np, px1, px2, prod_mul_distrib]
  have W0 (p) : 0 ≤ W p := by rw [Wp]; unfold g1; /-> ⊢ 0 ≤ ∏ k, rexp (-(π / s) * ((p k).1 - c.ofLp k) ^ 2) / √s * (rexp (-(π / s) * ((p k).2 - c.ofLp k) ^ 2) / √s) -/ positivity
  have Ws (S p) : W (swp S p) = W p := by
    rw [Wp, Wp]; refine prod_congr rfl fun k _ => ?_; unfold swp; /-> k : Fin 3;  x✝ : k ∈ univ  ⊢ g1 s (c.ofLp k) ((if k ∈ S then Prod.swap else id) (p k)).1 * g1 s (c.ofLp k) ((if k ∈ S then Prod.swap else id) (p k)).2 = g1 s (c.ofLp k) (p k).1 * g1 s (c.ofLp k) (p k).2 -/ split_ifs <;> simp [mul_comm]
  obtain ⟨f, hf⟩ : ∃ f : Finset (Fin 3) → PP → ℝ, ∀ S p, f S p = u (px1 (swp S p)) := ⟨_, fun _ _ => rfl⟩
  have c1 : Continuous px1 := by unfold px1; /-> ⊢ Continuous fun p => WithLp.toLp 2 fun k => (p k).1 -/ fun_prop
  have pf (S) : PB fun p => f S p := by
    simp only [hf]; refine u.dec.pbc _ (c1.comp (continuous_pi fun k => ?_)); unfold swp; /-> k : Fin 3  ⊢ Continuous fun a => (if k ∈ S then Prod.swap else id) (a k) -/ split_ifs <;> fun_prop
  have fs (S T p) : f S (swp T p) = f (symmDiff S T) p := by
    rw [hf, hf]; congr 2; funext k; /-> k : Fin 3  ⊢ swp S (swp T p) k = swp (symmDiff S T) p k -/ by_cases a : k ∈ S <;> by_cases b : k ∈ T <;> simp [swp, mem_symmDiff, a, b]
  have one (k) : ∫ p, (f ∅ p - f {k} p)^2 * W p ≤ s/π * ip (N s c * u' k) (u' k) := by
    have : s/π * ip (N s c * u' k) (u' k) = ∫ p, s/π * u' k (px1 p)^2 * W p := by
      rw [← mul_one (ip _ _), ← N_int h c, ip_a, ← int_pp, ← integral_const_mul]; refine icongr fun p => ?_
      --> p : PP  ⊢ s / π * (H.fn (N s c * u' k) (px1 p) * H.fn (u' k) (px1 p) * H.fn (N s c) (px2 p)) = …
      simp [hW]; /-> ⊢ s / π * (H.fn (N s c) (px1 p) * H.fn (u' k) (px1 p) * H.fn (u' k) (px1 p) * H.fn (N s c) (px2 p)) = s / π * H.fn (u' k) (px1 p) ^ 2 * (H.fn (N s c) (px1 p) * H.fn (N s c) (px2 p)) -/ ring
    rw [this]; refine slice_le k (by dec) (by dec) fun p => ?_
    --> p : Fin 3 → ℝ × ℝ
    --> ⊢ ∫ (y : ℝ × ℝ), (f ∅ (update p k y) - f {k} (update p k y)) ^ 2 * W.fn (update p k y) ≤ ∫ (y : ℝ × ℝ), s / π * H.fn (u' k) (px1 (update p k y)) ^ 2 * W.fn (update p k y)
    let L (t : ℝ) := px1 (update p k (t,0))
    have cL : Continuous L := by fun_prop
    have nL (t) : ‖t‖ ≤ ‖L t‖ := by simpa [L, px1] using PiLp.norm_apply_le (L t) k
    have P := poin1 h (c k) (u.dec.comp L cL nL) ((u' k).dec.comp L cL nL) fun t => by
      --> t : ℝ  ⊢ HasDerivAt (fun t => H.fn u (L t)) (H.fn (u' k) (L t)) t
      have := HasDerivAt.comp_sub_const t t (by rw [sub_self]; /-> ⊢ HasDerivAt ?m.1019 ?m.1020 0 -/ exact g k (L t))
      --> this : HasDerivAt (fun x => H.fn u (L t + (x - t) • ev k)) (H.fn (u' k) (L t)) t
      refine this.congr_of_eventuallyEq (.of_forall fun r => congrArg u ?_)
      --> r : ℝ  ⊢ L r = L t + (r - t) • ev k
      ext j; /-> j : Fin 3  ⊢ (L r).ofLp j = (L t + (r - t) • ev k).ofLp j -/ by_cases e : j = k <;> simp [L, px1, e]
    --> P : ∫ (q : ℝ × ℝ), (H.fn u (L q.1) - H.fn u (L q.2)) ^ 2 * (g1 s (c.ofLp k) q.1 * g1 s (c.ofLp k) q.2) ≤ ∫ (q : ℝ × ℝ), s / π * H.fn (u' k) (L q.1) ^ 2 * (g1 s (c.ofLp k) q.1 * g1 s (c.ofLp k) q.2)
    have e0 (q) : px1 (update p k q) = L q.1 := by ext j; /-> j : Fin 3  ⊢ (px1 (update p k q)).ofLp j = (L q.1).ofLp j -/ by_cases e : j = k <;> simp [L, px1, e]
    have e1 (p) : swp ∅ p = p := by funext; /-> ⊢ swp ∅ p x✝ = p x✝ -/ simp [swp]
    have e2 (q) : px1 (swp {k} (update p k q)) = L q.2 := by ext j; /-> j : Fin 3  ⊢ (px1 (swp {k} (update p k q))).ofLp j = (L q.2).ofLp j -/ by_cases e : j = k <;> simp [L, px1, e, swp]
    have e3 (q) : W (update p k q) = (g1 s (c k) q.1 * g1 s (c k) q.2) * ∏ j : Fin 2, let k := k.succAbove j; g1 s (c k) (p k).1 * g1 s (c k) (p k).2 := by
      rw [Wp, Fin.prod_univ_succAbove _ k]; /-> ⊢ g1 s (c.ofLp k) (update p k q k).1 * g1 s (c.ofLp k) (update p k q k).2 * ∏ i, g1 s (c.ofLp (k.succAbove i)) (update p k q (k.succAbove i)).1 * g1 s (c.ofLp (k.succAbove i)) (update p k q (k.succAbove i)).2 = … -/ simp
    simp only [hf, e1, e2, e0, e3, ← mul_assoc _ (_ * _) (Finset.prod _ _), integral_mul_const]
    exact mul_le_mul_of_nonneg_right P (by unfold g1; /-> ⊢ 0 ≤ ∏ x, rexp (-(π / s) * ((p (k.succAbove x)).1 - c.ofLp (k.succAbove x)) ^ 2) / √s * (rexp (-(π / s) * ((p (k.succAbove x)).2 - c.ofLp (k.succAbove x)) ^ 2) / √s) -/ positivity)
  have st (k S T) (e : symmDiff S {k} = T ∧ symmDiff T {k} = S ∧ symmDiff {k} S = T) :
      (∫ p, f ∅ p * f S p * W p) - (∫ p, f ∅ p * f T p * W p) ≤ s/(2*π) * ip (N s c * u' k) (u' k) := by
    have a (S) := int_swp {k} (F := fun p => f ∅ p * f S p * W p) (by dec)
    --> a : ∀ (S : Finset (Fin 3)), ∫ (p : PP), f ∅ (swp {k} p) * f S (swp {k} p) * W.fn (swp {k} p) = ∫ (p : PP), f ∅ p * f S p * W.fn p
    have b := int_swp S (F := fun p => (f ∅ p - f {k} p)^2 * W p) (by dec)
    --> b : ∫ (p : PP), (f ∅ (swp S p) - f {k} (swp S p)) ^ 2 * W.fn (swp S p) = ∫ (p : PP), (f ∅ p - f {k} p) ^ 2 * W.fn p
    have a1 := a S; have a2 := a T
    --> a1 : ∫ (p : PP), f ∅ (swp {k} p) * f S (swp {k} p) * W.fn (swp {k} p) = ∫ (p : PP), f ∅ p * f S p * W.fn p
    --> a2 : ∫ (p : PP), f ∅ (swp {k} p) * f T (swp {k} p) * W.fn (swp {k} p) = ∫ (p : PP), f ∅ p * f T p * W.fn p
    have z (S : Finset (Fin 3)) : symmDiff ∅ S = S := bot_symmDiff S
    simp only [fs, Ws, e, z] at a1 a2 b
    --> a1 : ∫ (p : PP), f {k} p * f T p * W.fn p = ∫ (p : PP), f ∅ p * f S p * W.fn p
    --> a2 : ∫ (p : PP), f {k} p * f S p * W.fn p = ∫ (p : PP), f ∅ p * f T p * W.fn p
    --> b : ∫ (p : PP), (f S p - f T p) ^ 2 * W.fn p = ∫ (p : PP), (f ∅ p - f {k} p) ^ 2 * W.fn p
    have : ∫ p, 2*(f ∅ p * f S p * W p + f {k} p * f T p * W p - f ∅ p * f T p * W p - f {k} p * f S p * W p) ≤ ∫ p, (f ∅ p - f {k} p)^2 * W p + (f S p - f T p)^2 * W p :=
      imono fun p => by linear_combination mul_nonneg (sq_nonneg (f ∅ p - f {k} p - f S p + f T p)) (W0 p)
    ilin at this; rw [a1, a2, b] at this; /-> this : 2 * ((((∫ (x : PP), f ∅ x * f S x * W.fn x) + ∫ (p : PP), f ∅ p * f S p * W.fn p) - ∫ (x : PP), f ∅ x * f T x * W.fn x) - ∫ (p : PP), f ∅ p * f T p * W.fn p) ≤ (∫ (x : PP), (f ∅ x - f {k} x) ^ 2 * W.fn x) + ∫ (p : PP), (f ∅ p - f {k} p) ^ 2 * W.fn p -/ linear_combination this/4 + one k/2
  have a : ∫ p, f ∅ p * f ∅ p * W p = ip (N s c * u) u := by
    rw [← mul_one (ip _ _), ← N_int h c, ip_a, ← int_pp]; refine icongr fun p => ?_
    --> p : PP  ⊢ f ∅ p * f ∅ p * W.fn p = H.fn (N s c * u) (px1 p) * H.fn u (px1 p) * H.fn (N s c) (px2 p)
    simp [hW, hf, swp, px1]; /-> ⊢ H.fn u (WithLp.toLp 2 fun k => (p k).1) * H.fn u (WithLp.toLp 2 fun k => (p k).1) * (H.fn (N s c) (WithLp.toLp 2 fun k => (p k).1) * H.fn (N s c) (px2 p)) = H.fn (N s c) (WithLp.toLp 2 fun k => (p k).1) * H.fn u (WithLp.toLp 2 fun k => (p k).1) * H.fn u (WithLp.toLp 2 fun k => (p k).1) * H.fn (N s c) (px2 p) -/ ring
  have b : ∫ p, f ∅ p * f univ p * W p = ip (N s c) u ^ 2 := by
    rw [pow_two, ip_a, ← int_pp]; refine icongr fun p => ?_
    --> p : PP
    --> ⊢ f ∅ p * f univ p * W.fn p = H.fn (N s c) (px1 p) * H.fn u (px1 p) * (H.fn (N s c) (px2 p) * H.fn u (px2 p))
    simp [hW, hf, swp, px1, px2]; /-> ⊢ H.fn u (WithLp.toLp 2 fun k => (p k).1) * H.fn u (WithLp.toLp 2 fun k => (p k).2) * (H.fn (N s c) (WithLp.toLp 2 fun k => (p k).1) * H.fn (N s c) (WithLp.toLp 2 fun k => (p k).2)) = H.fn (N s c) (WithLp.toLp 2 fun k => (p k).1) * H.fn u (WithLp.toLp 2 fun k => (p k).1) * (H.fn (N s c) (WithLp.toLp 2 fun k => (p k).2) * H.fn u (WithLp.toLp 2 fun k => (p k).2)) -/ ring
  rw [Fin.sum_univ_three]
  --> ⊢ (ip (N s c * u)) u ≤ s / (2 * π) * ((ip (N s c * u' 0)) (u' 0) + (ip (N s c * u' 1)) (u' 1) + (ip (N s c * u' 2)) (u' 2)) + (ip (N s c)) u ^ 2
  linarith [st 0 ∅ {0} (by decide), st 1 {0} {0,1} (by decide), st 2 {0,1} univ (by decide)]
end HP
end

noncomputable section
namespace HP
open MeasureTheory Finset Function
abbrev X (n : ℕ) := Fin n → Space
abbrev HN (n : ℕ) := H (X n)
variable {n : ℕ}
instance : (volume : Measure (Space × Space)).IsAddHaarMeasure := Measure.prod.instIsAddHaarMeasure _ _
lemma dec_e (i : Fin n) (f : H1) {g : Space → ℝ} (hg : PB fun p : X n × Space => g p.2) {u : X n → ℝ} (hu : Dec u) :
    Dec fun x : X n => f (x i) * ∫ y, g y * u (update x i y) := by
  have := f.dec.tens hu (fun p : X n × Space => p.1 i) (fun p => update p.1 i p.2) (by fun_prop) (by fun_prop) fun p => by
    --> p : X n × Space  ⊢ ‖p‖ ≤ ‖p.1 i‖ + ‖update p.1 i p.2‖
    refine max_le ((pi_norm_le_iff_of_nonneg (by positivity)).2 fun j => ?_) ?_
    --> j : Fin n  ⊢ ‖p.1 j‖ ≤ ‖p.1 i‖ + ‖update p.1 i p.2‖
    · grw [← norm_le_pi_norm (update p.1 i p.2) j]; /-> ⊢ ‖p.1 j‖ ≤ ‖p.1 i‖ + ‖update p.1 i p.2 j‖ -/ by_cases e : j = i <;> simp [e]
    --> ⊢ ‖p.2‖ ≤ ‖p.1 i‖ + ‖update p.1 i p.2‖
    · grw [← norm_le_pi_norm (update p.1 i p.2) i]; /-> ⊢ ‖p.2‖ ≤ ‖p.1 i‖ + ‖update p.1 i p.2 i‖ -/ simp
  --> this : Dec fun x => H.fn f (x.1 i) * u (update x.1 i x.2)
  simpa only [mul_left_comm (g _), integral_const_mul] using (this.mul' hg).marg
def sl (i : Fin n) (x : X n) : HN n →ₗ[ℝ] H1 where
  toFun u := .mk _ (u.dec.upd x i)
  map_add' u v := by ext; /-> x✝ : Space  ⊢ (H.mk (fun y => H.fn (u + v) (update x i y)) ⋯).fn x✝ = H.fn (H.mk (fun y => H.fn u (update x i y)) ⋯ + H.mk (fun y => H.fn v (update x i y)) ⋯) x✝ -/ simp
  map_smul' u v := by ext; /-> x✝ : Space  ⊢ (H.mk (fun y => H.fn (u • v) (update x i y)) ⋯).fn x✝ = H.fn ((RingHom.id ℝ) u • H.mk (fun y => H.fn v (update x i y)) ⋯) x✝ -/ simp
@[simp] lemma sl_a (i : Fin n) (x u y) : sl i x u y = u (update x i y) := by simp [sl]
@[simp] lemma sl_u (i : Fin n) (x u y) : sl i (update x i y) u = sl i x u := by ext; /-> ⊢ H.fn ((sl i (update x i y)) u) x✝ = H.fn ((sl i x) u) x✝ -/ simp
/-- The operator |f⟩⟨g| on particle `i`. -/
def e (i : Fin n) : H1 →ₗ[ℝ] H1 →ₗ[ℝ] HN n →ₗ[ℝ] HN n := LinearMap.mk₂ ℝ (fun f g =>
  { toFun u := .mk (fun x => f (x i) * ip g (sl i x u)) (by simpa [ip_a] using dec_e i f (g.dec.pbc _ continuous_snd) u.dec)
    map_add' u v := by ext; simp; /-> x✝ : X n  ⊢ H.fn f (x✝ i) * ((ip g) ((sl i x✝) u) + (ip g) ((sl i x✝) v)) = H.fn f (x✝ i) * (ip g) ((sl i x✝) u) + H.fn f (x✝ i) * (ip g) ((sl i x✝) v) -/ ring
    map_smul' u v := by ext; simp; ring })
  (by intros; ext; simp; ring) (by intros; ext; simp; ring) (by intros; ext; simp; ring) (by intros; ext; simp; /-> c✝ : ℝ;  m✝ n✝ : H1;  x✝¹ : HN n;  x✝ : X n  ⊢ H.fn m✝ (x✝ i) * (c✝ * (ip n✝) ((sl i x✝) x✝¹)) = c✝ * (H.fn m✝ (x✝ i) * (ip n✝) ((sl i x✝) x✝¹)) -/ ring)
lemma e_a (i : Fin n) (f g u x) : e i f g u x = f (x i) * ip g (sl i x u) := by simp [e]
attribute [irreducible] e sl
lemma sl_e (i : Fin n) (f g u x) : sl i x (e i f g u) = ip g (sl i x u) • f := by ext; /-> x✝ : Space  ⊢ H.fn ((sl i x) ((((e i) f) g) u)) x✝ = H.fn ((ip g) ((sl i x) u) • f) x✝ -/ simp [e_a, mul_comm]
lemma ip_sl (i : Fin n) {u v w z : HN n} (h : ∀ x, ip (sl i x u) (sl i x v) = ip (sl i x w) (sl i x z)) : ip u v = ip w z := by
  simp only [ip_a, sl_a] at h ⊢; /-> h : ∀ (x : X n), ∫ (x_1 : Space), H.fn u (update x i x_1) * H.fn v (update x i x_1) = ∫ (x_1 : Space), H.fn w (update x i x_1) * H.fn z (update x i x_1)  ⊢ ∫ (x : X n), H.fn u x * H.fn v x = ∫ (x : X n), H.fn w x * H.fn z x -/ exact slice_eq i (by dec) (by dec) h
lemma e_adj (i : Fin n) (f g u v) : ip (e i f g u) v = ip u (e i g f v) :=
  ip_sl i fun x => by simp [sl_e, ip_c g, mul_comm]
lemma e_e (i : Fin n) (a b c d u) : e i a b (e i c d u) = ip b c • e i a d u := by ext; simp [e_a, sl_e]; /-> x✝ : X n  ⊢ H.fn a (x✝ i) * ((ip d) ((sl i x✝) u) * (ip b) c) = (ip b) c * (H.fn a (x✝ i) * (ip d) ((sl i x✝) u)) -/ ring
def c2 (i j : Fin n) (c d : H1) (u : HN n) (x : X n) := ∫ y, ∫ z, c y * d z * u (update (update x i y) j z)
lemma ee_a {i j : Fin n} (h : i ≠ j) (a b c d u x) : e i a c (e j b d u) x = a (x i) * b (x j) * c2 i j c d u x := by
  simp only [e_a, ip_a, sl_a, c2, update_of_ne h.symm, ← integral_const_mul]
  --> ⊢ ∫ (a_1 : Space) (a_2 : Space), H.fn a (x i) * (H.fn c a_1 * (H.fn b (x j) * (H.fn d a_2 * H.fn u (update (update x i a_1) j a_2)))) = ∫ (a_1 : Space) (a_2 : Space), H.fn a (x i) * H.fn b (x j) * (H.fn c a_1 * H.fn d a_2 * H.fn u (update (update x i a_1) j a_2))
  exact icongr fun _ => icongr fun _ => by ring
lemma c2_c {i j : Fin n} (h : i ≠ j) (c d u x) : c2 i j c d u x = c2 j i d c u x := by
  unfold c2; rw [integral_integral_swap]
  --> ⊢ ∫ (y : Space) (x_1 : Space), H.fn c x_1 * H.fn d y * H.fn u (update (update x i x_1) j y) = ∫ (y : Space) (z : Space), H.fn d y * H.fn c z * H.fn u (update (update x j y) i z)
  · simp only [update_comm h, mul_comm (c _)]
  --> ⊢ Integrable (uncurry fun y z => H.fn c y * H.fn d z * H.fn u (update (update x i y) j z)) (volume.prod volume)
  · exact ((c.dec.prod d.dec).mul (u.dec.pbc (fun p : Space × Space => update (update x i p.1) j p.2) (by fun_prop))).int
lemma e_c {i j : Fin n} (h : i ≠ j) (a b c d u) : e i a c (e j b d u) = e j b d (e i a c u) := by
  ext x; rw [ee_a h, ee_a h.symm, c2_c h]; /-> x : X n  ⊢ H.fn a (x i) * H.fn b (x j) * c2 j i d c u x = H.fn b (x j) * H.fn a (x i) * c2 j i d c u x -/ ring
def P (i j : Fin n) : HN n →ₗ[ℝ] HN n where
  toFun u := .mk _ (u.dec.comp (fun x : X n => x ∘ Equiv.swap i j) (by fun_prop) fun x =>
    (pi_norm_le_iff_of_nonneg (by positivity)).2 fun k => by simpa using norm_le_pi_norm (x ∘ Equiv.swap i j) (Equiv.swap i j k))
  map_add' u v := by ext; /-> x✝ : X n  ⊢ (H.mk (fun x => H.fn (u + v) (x ∘ ⇑(Equiv.swap i j))) ⋯).fn x✝ = H.fn (H.mk (fun x => H.fn u (x ∘ ⇑(Equiv.swap i j))) ⋯ + H.mk (fun x => H.fn v (x ∘ ⇑(Equiv.swap i j))) ⋯) x✝ -/ simp
  map_smul' u v := by ext; /-> x✝ : X n  ⊢ (H.mk (fun x => H.fn (u • v) (x ∘ ⇑(Equiv.swap i j))) ⋯).fn x✝ = H.fn ((RingHom.id ℝ) u • H.mk (fun x => H.fn v (x ∘ ⇑(Equiv.swap i j))) ⋯) x✝ -/ simp
lemma P_a (i j : Fin n) (u x) : P i j u x = u (x ∘ Equiv.swap i j) := by simp [P]
attribute [irreducible] P
lemma P_c (i j : Fin n) (u) : P i j u = P j i u := by ext; /-> x✝ : X n  ⊢ H.fn ((P i j) u) x✝ = H.fn ((P j i) u) x✝ -/ simp [P_a, Equiv.swap_comm]
@[simp] lemma P_P (i j : Fin n) (u) : P i j (P i j u) = u := by ext; /-> x✝ : X n  ⊢ H.fn ((P i j) ((P i j) u)) x✝ = H.fn u x✝ -/ simp [P_a, comp_def]
lemma P_conj (i j k l : Fin n) (u) : P i j (P k l u) = P (Equiv.swap i j k) (Equiv.swap i j l) (P i j u) := by
  ext; /-> x✝ : X n  ⊢ H.fn ((P i j) ((P k l) u)) x✝ = H.fn ((P ((Equiv.swap i j) k) ((Equiv.swap i j) l)) ((P i j) u)) x✝ -/ simp [P_a, comp_def, Equiv.swap_apply_apply]
lemma P_adj (i j : Fin n) (u v) : ip (P i j u) v = ip u (P i j v) := by
  rw [ip_a, ip_a, ← (volume_measurePreserving_piCongrLeft (fun _ => Space) (Equiv.swap i j)).symm.integral_comp']
  --> ⊢ ∫ (x : Fin n → Space), H.fn ((P i j) u) ((MeasurableEquiv.piCongrLeft (fun x => Space) (Equiv.swap i j)).symm x) * v.fn ((MeasurableEquiv.piCongrLeft (fun x => Space) (Equiv.swap i j)).symm x) = ∫ (x : X n), H.fn u x * H.fn ((P i j) v) x
  refine icongr fun x => ?_
  --> x : Fin n → Space  ⊢ … = H.fn u x * H.fn ((P i j) v) x
  change P i j u (x ∘ Equiv.swap i j) * v (x ∘ Equiv.swap i j) = _
  --> ⊢ H.fn ((P i j) u) (x ∘ ⇑(Equiv.swap i j)) * v.fn (x ∘ ⇑(Equiv.swap i j)) = H.fn u x * H.fn ((P i j) v) x
  simp [P_a, comp_def]
lemma P_e (i j k : Fin n) (f g u) : P i j (e k f g u) = e (Equiv.swap i j k) f g (P i j u) := by
  ext; /-> x✝ : X n  ⊢ H.fn ((P i j) ((((e k) f) g) u)) x✝ = H.fn ((((e ((Equiv.swap i j) k)) f) g) ((P i j) u)) x✝ -/ simp [P_a, e_a, ip_a, update_comp_equiv]
lemma ee_P {i j : Fin n} (h : i ≠ j) (a b c d u) : e i a c (e j b d (P i j u)) = e i a d (e j b c u) := by
  ext x; rw [ee_a h, ee_a h, c2_c h d]; congr 1
  --> x : X n  ⊢ c2 i j c d ((P i j) u) x = c2 j i c d u x
  refine icongr fun y => icongr fun z => ?_
  --> y z : Space
  --> ⊢ H.fn c y * H.fn d z * H.fn ((P i j) u) (update (update x i y) j z) = H.fn c y * H.fn d z * H.fn u (update (update x j y) i z)
  rw [P_a]; congr 2; funext k; simp only [comp, update_apply, Equiv.swap_apply_def]; /-> k : Fin n  ⊢ (if (if k = i then j else if k = j then i else k) = j then z else if (if k = i then j else if k = j then i else k) = i then y else x (if k = i then j else if k = j then i else k)) = if k = i then z else if k = j then y else x k -/ grind
def ex : H1 →ₗ[ℝ] HN n →ₗ[ℝ] HN (n+1) := LinearMap.mk₂ ℝ (fun f u => .mk _ (f.dec.tens u.dec (fun x : X (n+1) => x 0) (fun x => Fin.tail x) (by fun_prop) (by fun_prop) fun x => by
    --> ⊢ ‖x‖ ≤ ‖x 0‖ + ‖Fin.tail x‖
    refine (pi_norm_le_iff_of_nonneg (by positivity)).2 (Fin.cases (by simp) fun j => ?_)
    --> j : Fin n  ⊢ ‖x j.succ‖ ≤ ‖x 0‖ + ‖Fin.tail x‖
    grw [← norm_le_pi_norm (Fin.tail x) j]; /-> ⊢ ‖x j.succ‖ ≤ ‖x 0‖ + ‖Fin.tail x j‖ -/ simp [Fin.tail]))
  (by intros; ext; simp; ring) (by intros; ext; simp; ring) (by intros; ext; simp; ring) (by intros; ext; simp; /-> c✝ : ℝ;  m✝ : H1;  n✝ : HN n;  x✝ : X (n + 1)  ⊢ H.fn m✝ (x✝ 0) * (c✝ * H.fn n✝ (Fin.tail x✝)) = c✝ * (H.fn m✝ (x✝ 0) * H.fn n✝ (Fin.tail x✝)) -/ ring)
lemma ex_a (f) (u : HN n) (x) : ex f u x = f (x 0) * u (Fin.tail x) := by simp [ex]
attribute [irreducible] ex
lemma ip_ex (f g) (u v : HN n) : ip (ex f u) (ex g v) = ip f g * ip u v := by
  simp only [ip_a]
  --> ⊢ ∫ (x : X (n + 1)), H.fn ((ex f) u) x * H.fn ((ex g) v) x = (∫ (x : Space), H.fn f x * H.fn g x) * ∫ (x : X n), H.fn u x * H.fn v x
  rw [← integral_prod_mul, ← Measure.volume_eq_prod, ← (volume_preserving_piFinSuccAbove (fun _ => Space) 0).integral_comp']
  --> ⊢ … = ∫ (x : Fin (n + 1) → Space), H.fn f ((MeasurableEquiv.piFinSuccAbove (fun x => Space) 0) x).1 * H.fn g ((MeasurableEquiv.piFinSuccAbove (fun x => Space) 0) x).1 * (H.fn u ((MeasurableEquiv.piFinSuccAbove (fun x => Space) 0) x).2 * H.fn v ((MeasurableEquiv.piFinSuccAbove (fun x => Space) 0) x).2) ∂volume
  refine icongr fun x => ?_
  --> x : X (n + 1)
  --> ⊢ H.fn ((ex f) u) x * H.fn ((ex g) v) x = H.fn f ((MeasurableEquiv.piFinSuccAbove (fun x => Space) 0) x).1 * H.fn g ((MeasurableEquiv.piFinSuccAbove (fun x => Space) 0) x).1 * (H.fn u ((MeasurableEquiv.piFinSuccAbove (fun x => Space) 0) x).2 * H.fn v ((MeasurableEquiv.piFinSuccAbove (fun x => Space) 0) x).2)
  simp [ex_a]; /-> ⊢ H.fn f (x 0) * H.fn u (Fin.tail x) * (H.fn g (x 0) * H.fn v (Fin.tail x)) = H.fn f (x 0) * H.fn g (x 0) * (H.fn u (Fin.tail x) * H.fn v (Fin.tail x)) -/ ring
lemma e_ex (i : Fin n) (a b f u) : e i.succ a b (ex f u) = ex f (e i a b u) := by
  ext x
  --> x : X (n + 1)  ⊢ H.fn ((((e i.succ) a) b) ((ex f) u)) x = H.fn ((ex f) ((((e i) a) b) u)) x
  have : sl i.succ x (ex f u) = f (x 0) • sl i (Fin.tail x) u := by ext; /-> x✝ : Space  ⊢ H.fn ((sl i.succ x) ((ex f) u)) x✝ = H.fn (H.fn f (x 0) • (sl i (Fin.tail x)) u) x✝ -/ simp [ex_a, (Fin.succ_ne_zero i).symm]
  simp [e_a, ex_a, this, Fin.tail]; /-> ⊢ H.fn a (x i.succ) * (H.fn f (x 0) * (ip b) ((sl i (Fin.tail x)) u)) = H.fn f (x 0) * (H.fn a (x i.succ) * (ip b) ((sl i (Fin.tail x)) u)) -/ ring
lemma e0_ex (a b f) (u : HN n) : e 0 a b (ex f u) = ip b f • ex a u := by
  ext x
  --> x : X (n + 1)  ⊢ H.fn ((((e 0) a) b) ((ex f) u)) x = H.fn ((ip b) f • (ex a) u) x
  have : sl 0 x (ex f u) = u (Fin.tail x) • f := by ext; /-> x✝ : Space  ⊢ H.fn ((sl 0 x) ((ex f) u)) x✝ = H.fn (H.fn u (Fin.tail x) • f) x✝ -/ simp [ex_a, mul_comm]
  simp [e_a, ex_a, this]; /-> ⊢ H.fn a (x 0) * (H.fn u (Fin.tail x) * (ip b) f) = (ip b) f * (H.fn a (x 0) * H.fn u (Fin.tail x)) -/ ring
def η : H1 := N (1/2) 0
@[simp] lemma ip_η : ip η η = 1 := by rw [η, N_ip] <;> norm_num [ng]
lemma ip_Pex (j : Fin n) (f g u v) : ip (ex f u) (P 0 j.succ (ex g v)) = ip u (e j g f v) := by
  have a (f) (u : HN n) : ex f u = e 0 f η (ex η u) := by simp [e0_ex]
  rw [a f, a g, e_adj, P_e, Equiv.swap_apply_left, ee_P (Fin.succ_ne_zero j).symm, e_ex, ← a, ip_ex]; /-> ⊢ (ip η) η * (ip u) ((((e j) g) f) v) = (ip u) ((((e j) g) f) v) -/ simp

def Anti (J : Finset (Fin n)) : Submodule ℝ (HN n) where
  carrier := {u | ∀ i ∈ J, ∀ j ∈ J, i ≠ j → P i j u = -u}
  add_mem' a b i hi j hj h := by simp [a i hi j hj h, b i hi j hj h, add_comm]
  zero_mem' := by simp
  smul_mem' c u a i hi j hj h := by simp [a i hi j hj h]
def As (a : Fin n) (J : Finset (Fin n)) : HN n →ₗ[ℝ] HN n := LinearMap.id - ∑ j ∈ J, P a j
lemma As_a (a : Fin n) (J u) : As a J u = u - ∑ j ∈ J, P a j u := by simp [As]
variable {J K : Finset (Fin n)} {u ψ : HN n}
lemma anti_As {a} (ha : a ∉ J) (h : u ∈ Anti J) : As a J u ∈ Anti (insert a J) := by
  have k (j) (hj : j ∈ J) : P a j (As a J u) = -As a J u := by
    have : ∀ k ∈ J.erase j, P a j (P a k u) = -P a k u := fun k hk => by
      --> k : Fin n;  hk : k ∈ J.erase j  ⊢ (P a j) ((P a k) u) = -(P a k) u
      rw [mem_erase] at hk
      --> hk : k ≠ j ∧ k ∈ J
      rw [← map_neg, ← h k hk.2 j hj hk.1, P_conj a k, Equiv.swap_apply_right, Equiv.swap_apply_of_ne_of_ne] <;> grind
    rw [As_a, ← add_sum_erase _ _ hj, map_sub, map_add, map_sum, sum_congr rfl this, sum_neg_distrib, P_P]; /-> ⊢ (P a j) u - (u + -∑ x ∈ J.erase j, (P a x) u) = -(u - ((P a j) u + ∑ x ∈ J.erase j, (P a x) u)) -/ abel
  intro i hi j hj ne
  --> i : Fin n;  hi : i ∈ insert a J;  j : Fin n;  hj : j ∈ insert a J;  ne : i ≠ j
  --> ⊢ (P i j) ((As a J) u) = -(As a J) u
  rw [mem_insert] at hi hj
  --> hi : i = a ∨ i ∈ J;  hj : j = a ∨ j ∈ J
  rcases hi with rfl | hi
  --> ha : i ∉ J;  k : ∀ j ∈ J, (P i j) ((As i J) u) = -(As i J) u;  hj : j = i ∨ j ∈ J
  --> ⊢ (P i j) ((As i J) u) = -(As i J) u
  · exact k j (by tauto)
  --> hi : i ∈ J
  rcases hj with rfl | hj
  --> ha : j ∉ J;  k : ∀ j_1 ∈ J, (P j j_1) ((As j J) u) = -(As j J) u
  --> ⊢ (P i j) ((As j J) u) = -(As j J) u
  · rw [P_c, k i hi]
  --> hj : j ∈ J
  have := P_conj a i a j (As a J u)
  --> this : (P a i) ((P a j) ((As a J) u)) = (P ((Equiv.swap a i) a) ((Equiv.swap a i) j)) ((P a i) ((As a J) u))
  rw [Equiv.swap_apply_left, Equiv.swap_apply_of_ne_of_ne (by grind) ne.symm, k j hj, map_neg, k i hi, map_neg] at this
  --> this : - -(As a J) u = -(P i j) ((As a J) u)
  exact (neg_injective this).symm
lemma ip_As {a w} (ha : a ∉ J) (h : w ∈ Anti (insert a J)) (u) : ip (As a J u) w = (J.card+1) * ip u w := by
  have : ∀ j ∈ J, ip (P a j u) w = -ip u w := fun j hj => by rw [P_adj, h a (by simp) j (by simp [hj]) (by grind), map_neg]
  simp [As_a, sum_congr rfl this]; /-> ⊢ (ip u) w + ↑(#J) * (ip u) w = (↑(#J) + 1) * (ip u) w -/ ring
lemma As_pos {a} (ha : a ∉ J) (h : u ∈ Anti J) : 0 ≤ ip u (As a J u) := by
  have := ip_pos (As a J u); rw [ip_As ha (anti_As ha h)] at this
  --> this : 0 ≤ (↑(#J) + 1) * (ip u) ((As a J) u)
  exact nonneg_of_mul_nonneg_right this (by positivity)
lemma anti_e {a} (ha : a ∉ J) (h : u ∈ Anti J) (f g) : e a f g u ∈ Anti J := fun i hi j hj ne => by
  --> ⊢ (P i j) ((((e a) f) g) u) = -(((e a) f) g) u
  rw [P_e, h i hi j hj ne, map_neg, Equiv.swap_apply_of_ne_of_ne] <;> grind
abbrev up (J : Finset (Fin n)) := J.map (Fin.succEmb n)
lemma z_up (J : Finset (Fin n)) : 0 ∉ up J := by simp
lemma anti_ex (h : u ∈ Anti J) (f) : ex f u ∈ Anti (up J) := fun i hi j hj ne => by
  --> ⊢ (P i j) ((ex f) u) = -(ex f) u
  obtain ⟨i, hi', rfl⟩ := mem_map.1 hi; obtain ⟨j, hj', rfl⟩ := mem_map.1 hj
  --> i : Fin n;  hi' : i ∈ J;  hi : (Fin.succEmb n) i ∈ up J;  j : Fin n;  hj' : j ∈ J
  --> hj : (Fin.succEmb n) j ∈ up J;  ne : (Fin.succEmb n) i ≠ (Fin.succEmb n) j
  --> ⊢ (P ((Fin.succEmb n) i) ((Fin.succEmb n) j)) ((ex f) u) = -(ex f) u
  rw [← map_neg, ← h i hi' j hj' (by simpa using ne)]
  --> ⊢ (P ((Fin.succEmb n) i) ((Fin.succEmb n) j)) ((ex f) u) = (ex f) ((P i j) u)
  ext x; simp only [P_a, ex_a, comp, Fin.coe_succEmb]
  --> x : X (n + 1)
  --> ⊢ H.fn f (x ((Equiv.swap i.succ j.succ) 0)) * H.fn u (Fin.tail (x ∘ ⇑(Equiv.swap i.succ j.succ))) = H.fn f (x 0) * H.fn u (Fin.tail x ∘ ⇑(Equiv.swap i j))
  rw [Equiv.swap_apply_of_ne_of_ne (Fin.succ_ne_zero _).symm (Fin.succ_ne_zero _).symm]; congr 2
  --> ⊢ Fin.tail (x ∘ ⇑(Equiv.swap i.succ j.succ)) = Fin.tail x ∘ ⇑(Equiv.swap i j)
  funext k; /-> k : Fin n  ⊢ Fin.tail (x ∘ ⇑(Equiv.swap i.succ j.succ)) k = (Fin.tail x ∘ ⇑(Equiv.swap i j)) k -/ simp [Fin.tail, (Fin.succ_injective n).swap_apply]
def EJ (J : Finset (Fin n)) (f g : H1) (u : HN n) := ∑ j ∈ J, e j f g u
def cr (J : Finset (Fin n)) (f : H1) (u : HN n) := As 0 (up J) (ex f u)
lemma ip_cr (J : Finset (Fin n)) (f g u v) : ip (ex f u) (cr J g v) = ip f g * ip u v - ip u (EJ J g f v) := by
  simp [cr, As_a, ip_ex, ip_Pex, EJ]
lemma pauli (h : u ∈ Anti J) (f) : ip u (EJ J f f u) ≤ ip f f * ip u u := by
  rw [← sub_nonneg, ← ip_cr]; /-> ⊢ 0 ≤ (ip ((ex f) u)) (cr J f u) -/ exact As_pos (z_up J) (anti_ex h f)
lemma anti_cr (d : Disjoint J K) (h : u ∈ Anti J) (f) : cr K f u ∈ Anti (up J) := by
  have h := anti_ex h f
  --> h : (ex f) u ∈ Anti (up J)
  have d : Disjoint (up J) (up K) := by simpa
  have z := z_up J
  --> z : 0 ∉ up J
  rw [cr, As_a]; refine sub_mem h (sum_mem fun k hk i hi j hj ne => ?_)
  --> k : Fin (n + 1);  hk : k ∈ up K;  i : Fin (n + 1);  hi : i ∈ up J;  j : Fin (n + 1);  hj : j ∈ up J
  --> ne : i ≠ j  ⊢ (P i j) ((P 0 k) ((ex f) u)) = -(P 0 k) ((ex f) u)
  have := disjoint_right.1 d hk
  --> this : k ∉ up J
  rw [P_conj, h i hi j hj ne, map_neg, Equiv.swap_apply_of_ne_of_ne, Equiv.swap_apply_of_ne_of_ne] <;> (rintro rfl; contradiction)
lemma EJ_adj (J : Finset (Fin n)) (f g u v) : ip u (EJ J f g v) = ip (EJ J g f u) v := by simp [EJ, e_adj]
lemma hole (m) (f : ℕ → H1) (u : ℕ → HN n) (h : ∀ i, u i ∈ Anti J) : PS m fun x y => ip (ex (f x) (u x)) (cr J (f y) (u y)) := fun t => by
  --> ⊢ 0 ≤ QF m (fun x y => (ip ((ex (f x)) (u x))) (cr J (f y) (u y))) t
  rw [← bil_sum]; simp only [cr, ← map_smul (As _ _), ← map_sum (As _ _)]
  --> ⊢ 0 ≤ (ip (∑ i ∈ range m, t i • (ex (f i)) (u i))) ((As 0 (up J)) (∑ x ∈ range m, t x • (ex (f x)) (u x)))
  exact As_pos (z_up J) (sum_mem fun i _ => Submodule.smul_mem _ _ (anti_ex (h i) _))
lemma anti_EJ (d : ∀ i ∈ K, ∀ j ∈ K, i ∈ J → j ∈ J) (h : u ∈ Anti K) (f g) : EJ J f g u ∈ Anti K := fun i hi j hj ne => by
  --> ⊢ (P i j) (EJ J f g u) = -EJ J f g u
  simp only [EJ, map_sum, P_e, h i hi j hj ne, map_neg, sum_neg_distrib]; congr 1
  --> ⊢ ∑ x ∈ J, (((e ((Equiv.swap i j) x)) f) g) u = ∑ j ∈ J, (((e j) f) g) u
  exact sum_equiv (Equiv.swap i j) (fun k => by rw [Equiv.swap_apply_def]; grind) (by simp)
lemma Qpre (m) (a b : ℕ → H1) (L : Finset (Fin (n+1))) (h : ψ ∈ Anti K) (k : ∀ f, cr K f ψ ∈ Anti L)
    (d : ∀ i ∈ insert 0 (up K), ∀ j ∈ insert 0 (up K), i ∈ L → j ∈ L) :
    PS m fun x y => ip (a x) (a y) * ip (ex (b x) ψ) (cr K (b y) ψ) - ip (EJ L (a x) (a y) (ex (b x) ψ)) (cr K (b y) ψ) := fun t => by
  --> ⊢ 0 ≤ QF m (fun x y => (ip (a x)) (a y) * (ip ((ex (b x)) ψ)) (cr K (b y) ψ) - (ip (EJ L (a x) (a y) ((ex (b x)) ψ))) (cr K (b y) ψ)) t
  refine nonneg_of_mul_nonneg_right (a := ((up K).card+1 : ℝ)) ?_ (by positivity)
  --> ⊢ 0 ≤ (↑(#(up K)) + 1) * …
  rw [← QF_mul]; refine (hole m a _ fun i => k (b i)).cg (fun x y => ?_) t
  --> x y : ℕ  ⊢ (ip ((ex (a x)) (cr K (b x) ψ))) (cr L (a y) (cr K (b y) ψ)) = (↑(#(up K)) + 1) * (… - …)
  have A : cr K (b y) ψ ∈ _ := anti_As (z_up K) (anti_ex h (b y))
  --> A : cr K (b y) ψ ∈ Anti (insert 0 (up K))
  rw [ip_cr L, cr.eq_1 K (b x), ip_As (z_up K) A, ip_As (z_up K) (anti_EJ d A _ _), EJ_adj]; /-> ⊢ (ip (a x)) (a y) * ((↑(#(up K)) + 1) * (ip ((ex (b x)) ψ)) (cr K (b y) ψ)) - (↑(#(up K)) + 1) * … = (↑(#(up K)) + 1) * ((ip (a x)) (a y) * (ip ((ex (b x)) ψ)) (cr K (b y) ψ) - (ip (EJ L (a x) (a y) ((ex (b x)) ψ))) (cr K (b y) ψ)) -/ ring
def γ (ψ : HN n) (f g : H1) := ip ψ (EJ univ f g ψ)
def Γ (ψ : HN n) (a b c d : H1) := ∑ i, ∑ j ∈ univ.erase i, ip ψ (e i a c (e j b d ψ))
lemma γ_c (ψ : HN n) (f g) : γ ψ f g = γ ψ g f := by rw [γ, EJ_adj, ip_c, γ]
lemma EE (ψ : HN n) (p q r s) : ip (EJ univ p q ψ) (EJ univ r s ψ) = ip p r * γ ψ q s + Γ ψ q r p s := by
  rw [← EJ_adj]; /-> ⊢ (ip ψ) (EJ univ q p (EJ univ r s ψ)) = (ip p) r * γ ψ q s + Γ ψ q r p s -/ simp [γ, Γ, EJ, e_e, mul_sum]
lemma EJ_u (J : Finset (Fin n)) (f g u) : EJ univ f g u = EJ J f g u + EJ Jᶜ f g u := (sum_add_sum_compl _ _).symm
def Fermi (ψ : HN n) := ∃ J, ψ ∈ Anti J ∧ ψ ∈ Anti Jᶜ
lemma Fermi.pauli (h : Fermi ψ) (f) : γ ψ f f ≤ 2 * ip f f * ip ψ ψ := by
  obtain ⟨J, a, b⟩ := h; rw [γ, EJ_u J, map_add]; /-> J : Finset (Fin n);  a : ψ ∈ Anti J;  b : ψ ∈ Anti Jᶜ  ⊢ (ip ψ) (EJ J f f ψ) + (ip ψ) (EJ Jᶜ f f ψ) ≤ 2 * (ip f) f * (ip ψ) ψ -/ linarith [HP.pauli a f, HP.pauli b f]
lemma Fermi.Q (h : Fermi ψ) (m) (a b : ℕ → H1) : PS m fun x y =>
    (4 * (ip (a x) (a y) * ip (b x) (b y)) - 2 * (ip (b x) (a y) * ip (a x) (b y))) * ip ψ ψ
    - 2 * (ip (a x) (a y) * γ ψ (b x) (b y)) - 2 * (ip (b x) (b y) * γ ψ (a x) (a y))
    + ip (b x) (a y) * γ ψ (a x) (b y) + ip (a x) (b y) * γ ψ (b x) (a y) + Γ ψ (a y) (b y) (a x) (b x) := fun t => by
  --> ⊢ 0 ≤ QF m (fun x y => (4 * ((ip (a x)) (a y) * (ip (b x)) (b y)) - 2 * ((ip (b x)) (a y) * (ip (a x)) (b y))) * (ip ψ) ψ - 2 * ((ip (a x)) (a y) * γ ψ (b x) (b y)) - 2 * ((ip (b x)) (b y) * γ ψ (a x) (a y)) + (ip (b x)) (a y) * γ ψ (a x) (b y) + (ip (a x)) (b y) * γ ψ (b x) (a y) + Γ ψ (a y) (b y) (a x) (b x)) t
  obtain ⟨J, h1, h2⟩ := h
  --> J : Finset (Fin n);  h1 : ψ ∈ Anti J;  h2 : ψ ∈ Anti Jᶜ
  have s {K} (h : ψ ∈ Anti K) := Qpre m a b _ h (fun f => anti_As (z_up K) (anti_ex h f)) (fun _ _ _ h _ => h) t
  --> s : ∀ {K : Finset (Fin n)}, ψ ∈ Anti K → 0 ≤ QF m (fun x y => (ip (a x)) (a y) * (ip ((ex (b x)) ψ)) (cr K (b y) ψ) - (ip (EJ (insert 0 (up K)) (a x) (a y) ((ex (b x)) ψ))) (cr K (b y) ψ)) t
  have o {J K} (d : Disjoint J K) (h : ψ ∈ Anti K) (k : ψ ∈ Anti J) := Qpre m a b _ h (anti_cr d k) (fun i hi _ _ h => by
    --> h1 : ψ ∈ Anti J✝;  h2 : ψ ∈ Anti J✝ᶜ;  K : Finset (Fin n);  d : Disjoint J K;  h✝ : ψ ∈ Anti K
    --> k : ψ ∈ Anti J;  i : Fin (n + 1);  hi : i ∈ insert 0 (up K);  x✝¹ : Fin (n + 1)
    --> x✝ : x✝¹ ∈ insert 0 (up K);  h : i ∈ up J  ⊢ x✝¹ ∈ up J
    exfalso; rcases mem_insert.1 hi with rfl | hi
    --> hi : 0 ∈ insert 0 (up K);  h : 0 ∈ up J  ⊢ False
    exacts [z_up J h, disjoint_left.1 ((disjoint_map _).2 d) h hi]) t
  --> o : ∀ {J K : Finset (Fin n)}, Disjoint J K → ψ ∈ Anti K → ψ ∈ Anti J → 0 ≤ QF m (fun x y => (ip (a x)) (a y) * (ip ((ex (b x)) ψ)) (cr K (b y) ψ) - (ip (EJ (up J) (a x) (a y) ((ex (b x)) ψ))) (cr K (b y) ψ)) t
  have := add_nonneg (add_nonneg (s h1) (s h2)) (add_nonneg (o disjoint_compl_left h1 h2) (o disjoint_compl_right h2 h1))
  simp only [← QF_add] at this
  refine this.trans_eq (QF_congr t fun x _ y _ => ?_)
  --> x : ℕ;  x✝¹ : x < m;  y : ℕ;  x✝ : y < m  ⊢ (long)
  have e1 (J : Finset (Fin n)) (a b f) : EJ (up J) a b (ex f ψ) = ex f (EJ J a b ψ) := by simp [EJ, e_ex]
  have e2 (J : Finset (Fin n)) (a b f) : EJ (insert 0 (up J)) a b (ex f ψ) = ip f b • ex a ψ + ex f (EJ J a b ψ) := by simp [EJ, e_ex, e0_ex, ip_c b]
  have E := EE ψ (a x) (a y) (b y) (b x)
  --> E : (ip (EJ univ (a x) (a y) ψ)) (EJ univ (b y) (b x) ψ) = (ip (a x)) (b y) * γ ψ (a y) (b x) + Γ ψ (a y) (b y) (a x) (b x)
  --> ⊢ (long)
  rw [γ_c] at E; rw [add_assoc _ _ (Γ _ _ _ _ _), ← E, γ_c ψ _ (b y), γ_c ψ _ (b y)]
  --> E : … = (ip (a x)) (b y) * γ ψ (b x) (a y) + Γ ψ (a y) (b y) (a x) (b x)  ⊢ (long)
  simp only [e1, e2, γ, EJ_u J, map_add, map_smul, LinearMap.add_apply, LinearMap.smul_apply, ip_cr, smul_eq_mul, ip_c (EJ _ _ _ _) ψ]; ring
lemma Fermi.T (h : Fermi ψ) (m) (a b : ℕ → H1) : PS m fun x y =>
    3 * (ip (a x) (a y) * γ ψ (b x) (b y)) - Γ ψ (b x) (a y) (a x) (b y) - 2 * Γ ψ (b x) (a y) (b y) (a x) := fun t => by
  --> ⊢ 0 ≤ QF m (fun x y => 3 * ((ip (a x)) (a y) * γ ψ (b x) (b y)) - Γ ψ (b x) (a y) (a x) (b y) - 2 * Γ ψ (b x) (a y) (b y) (a x)) t
  obtain ⟨J, h1, h2⟩ := h
  --> J : Finset (Fin n);  h1 : ψ ∈ Anti J;  h2 : ψ ∈ Anti Jᶜ
  have s (J K) (d : Disjoint J K) (h : ψ ∈ Anti K) : 0 ≤ QF m (fun x y => ∑ i ∈ J, ip (e i (a x) (b x) ψ) (As i K (e i (a y) (b y) ψ))) t := by
    rw [QF_sum]; refine sum_nonneg fun i hi => ?_
    --> i : Fin n;  hi : i ∈ J
    --> ⊢ 0 ≤ QF m (fun x y => (ip ((((e i) (a x)) (b x)) ψ)) ((As i K) ((((e i) (a y)) (b y)) ψ))) t
    have d := disjoint_left.1 d hi
    --> d : i ∉ K
    rw [← bil_sum]; simp only [← map_smul (As _ _), ← map_sum (As _ _)]
    --> ⊢ 0 ≤ (ip (∑ i_1 ∈ range m, t i_1 • (((e i) (a i_1)) (b i_1)) ψ)) ((As i K) (∑ x ∈ range m, t x • (((e i) (a x)) (b x)) ψ))
    exact As_pos d (sum_mem fun i _ => Submodule.smul_mem _ _ (anti_e d h _ _))
  have := add_nonneg (s _ _ disjoint_compl_left h1) (s _ _ disjoint_compl_right h2)
  --> this : 0 ≤ QF m (fun x y => ∑ i ∈ Jᶜ, (ip ((((e i) (a x)) (b x)) ψ)) ((As i J) ((((e i) (a y)) (b y)) ψ))) t + QF m (fun x y => ∑ i ∈ J, (ip ((((e i) (a x)) (b x)) ψ)) ((As i Jᶜ) ((((e i) (a y)) (b y)) ψ))) t
  have := add_nonneg (add_nonneg this this) (ps_gram m (fun x => EJ J (a x) (b x) ψ - EJ Jᶜ (a x) (b x) ψ) t)
  --> this : 0 ≤ … + (QF m (fun x y => ∑ i ∈ Jᶜ, (ip ((((e i) (a x)) (b x)) ψ)) ((As i J) ((((e i) (a y)) (b y)) ψ))) t + QF m (fun x y => ∑ i ∈ J, (ip ((((e i) (a x)) (b x)) ψ)) ((As i Jᶜ) ((((e i) (a y)) (b y)) ψ))) t) + QF m (fun i j => (ip (EJ J (a i) (b i) ψ - EJ Jᶜ (a i) (b i) ψ)) (EJ J (a j) (b j) ψ - EJ Jᶜ (a j) (b j) ψ)) t
  simp only [← QF_add] at this
  --> this : 0 ≤ QF m (fun i j => ∑ i_1 ∈ Jᶜ, (ip ((((e i_1) (a i)) (b i)) ψ)) ((As i_1 J) ((((e i_1) (a j)) (b j)) ψ)) + ∑ i_1 ∈ J, (ip ((((e i_1) (a i)) (b i)) ψ)) ((As i_1 Jᶜ) ((((e i_1) (a j)) (b j)) ψ)) + (∑ i_1 ∈ Jᶜ, (ip ((((e i_1) (a i)) (b i)) ψ)) ((As i_1 J) ((((e i_1) (a j)) (b j)) ψ)) + ∑ i_1 ∈ J, (ip ((((e i_1) (a i)) (b i)) ψ)) ((As i_1 Jᶜ) ((((e i_1) (a j)) (b j)) ψ))) + …) t
  refine this.trans_eq (QF_congr t fun x _ y _ => ?_)
  --> x : ℕ;  x✝¹ : x < m;  y : ℕ;  x✝ : y < m
  --> ⊢ ∑ i ∈ Jᶜ, (ip ((((e i) (a x)) (b x)) ψ)) ((As i J) ((((e i) (a y)) (b y)) ψ)) + ∑ i ∈ J, (ip ((((e i) (a x)) (b x)) ψ)) ((As i Jᶜ) ((((e i) (a y)) (b y)) ψ)) + (∑ i ∈ Jᶜ, (ip ((((e i) (a x)) (b x)) ψ)) ((As i J) ((((e i) (a y)) (b y)) ψ)) + ∑ i ∈ J, (ip ((((e i) (a x)) (b x)) ψ)) ((As i Jᶜ) ((((e i) (a y)) (b y)) ψ))) + (ip (EJ J (a x) (b x) ψ - EJ Jᶜ (a x) (b x) ψ)) (EJ J (a y) (b y) ψ - EJ Jᶜ (a y) (b y) ψ) = …
  generalize a x = p; generalize b x = q; generalize a y = r; generalize b y = s
  --> p q r s : H1
  --> ⊢ ∑ i ∈ Jᶜ, (ip ((((e i) p) q) ψ)) ((As i J) ((((e i) r) s) ψ)) + ∑ i ∈ J, (ip ((((e i) p) q) ψ)) ((As i Jᶜ) ((((e i) r) s) ψ)) + (∑ i ∈ Jᶜ, (ip ((((e i) p) q) ψ)) ((As i J) ((((e i) r) s) ψ)) + ∑ i ∈ J, (ip ((((e i) p) q) ψ)) ((As i Jᶜ) ((((e i) r) s) ψ))) + (ip (EJ J p q ψ - EJ Jᶜ p q ψ)) (EJ J r s ψ - EJ Jᶜ r s ψ) = 3 * ((ip p) r * γ ψ q s) - Γ ψ q r p s - 2 * Γ ψ q r s p
  have e1 (J K) (d : Disjoint J K) : ∑ i ∈ J, ip (e i p q ψ) (As i K (e i r s ψ)) = ip p r * ip ψ (EJ J q s ψ) - ip (EJ J s q ψ) (EJ K r p ψ) := by
    rw [← EJ_adj]; simp only [EJ, As_a, e_adj, map_sub, map_sum, e_e, map_smul, sum_sub_distrib, mul_sum, smul_eq_mul, P_e, Equiv.swap_apply_left]
    --> ⊢ ∑ x ∈ J, (ip p) r * (ip ψ) ((((e x) q) s) ψ) - ∑ x ∈ J, ∑ x_1 ∈ K, (ip ψ) ((((e x) q) p) ((((e x_1) r) s) ((P x x_1) ψ))) = ∑ i ∈ J, (ip p) r * (ip ψ) ((((e i) q) s) ψ) - ∑ x ∈ J, ∑ x_1 ∈ K, (ip ψ) ((((e x) q) s) ((((e x_1) r) p) ψ))
    congr 1; refine sum_congr rfl fun i hi => sum_congr rfl fun j hj => ?_
    --> i : Fin n;  hi : i ∈ J;  j : Fin n;  hj : j ∈ K
    --> ⊢ (ip ψ) ((((e i) q) p) ((((e j) r) s) ((P i j) ψ))) = (ip ψ) ((((e i) q) s) ((((e j) r) p) ψ))
    rw [ee_P (disjoint_iff_ne.1 d i hi j hj)]
  have e2 {J} (h : ψ ∈ Anti J) : ip (EJ J p q ψ) (EJ J r s ψ) + ip (EJ J s q ψ) (EJ J r p ψ) = ip p r * ip ψ (EJ J q s ψ) + ip s r * ip ψ (EJ J q p ψ) := by
    rw [← EJ_adj, ← EJ_adj]; simp only [EJ, map_sum, mul_sum, ← sum_add_distrib]
    --> ⊢ ∑ x ∈ J, ∑ x_1 ∈ J, ((ip ψ) ((((e x) q) p) ((((e x_1) r) s) ψ)) + (ip ψ) ((((e x) q) s) ((((e x_1) r) p) ψ))) = ∑ x ∈ J, ((ip p) r * (ip ψ) ((((e x) q) s) ψ) + (ip s) r * (ip ψ) ((((e x) q) p) ψ))
    refine sum_congr rfl fun i hi => ?_
    --> i : Fin n;  hi : i ∈ J
    --> ⊢ ∑ x ∈ J, ((ip ψ) ((((e i) q) p) ((((e x) r) s) ψ)) + (ip ψ) ((((e i) q) s) ((((e x) r) p) ψ))) = (ip p) r * (ip ψ) ((((e i) q) s) ψ) + (ip s) r * (ip ψ) ((((e i) q) p) ψ)
    rw [sum_eq_single_of_mem i hi]; /-> ⊢ (ip ψ) ((((e i) q) p) ((((e i) r) s) ψ)) + (ip ψ) ((((e i) q) s) ((((e i) r) p) ψ)) = … -/ simp [e_e]
    --> ⊢ ∀ b ∈ J, b ≠ i → (ip ψ) ((((e i) q) p) ((((e b) r) s) ψ)) + (ip ψ) ((((e i) q) s) ((((e b) r) p) ψ)) = 0
    intro j hj ne; rw [← ee_P ne.symm, h i hi j hj ne.symm]; /-> j : Fin n;  hj : j ∈ J;  ne : j ≠ i  ⊢ (ip ψ) ((((e i) q) s) ((((e j) r) p) (-ψ))) + (ip ψ) ((((e i) q) s) ((((e j) r) p) ψ)) = 0 -/ simp
  have E1 := EE ψ p q r s; have E2 := EE ψ s q r p
  --> E1 : (ip (EJ univ p q ψ)) (EJ univ r s ψ) = (ip p) r * γ ψ q s + Γ ψ q r p s
  --> E2 : (ip (EJ univ s q ψ)) (EJ univ r p ψ) = (ip s) r * γ ψ q p + Γ ψ q r s p
  rw [e1 _ _ disjoint_compl_left, e1 _ _ disjoint_compl_right]
  --> ⊢ (ip p) r * (ip ψ) (EJ Jᶜ q s ψ) - (ip (EJ Jᶜ s q ψ)) (EJ J r p ψ) + ((ip p) r * (ip ψ) (EJ J q s ψ) - (ip (EJ J s q ψ)) (EJ Jᶜ r p ψ)) + ((ip p) r * (ip ψ) (EJ Jᶜ q s ψ) - (ip (EJ Jᶜ s q ψ)) (EJ J r p ψ) + ((ip p) r * (ip ψ) (EJ J q s ψ) - (ip (EJ J s q ψ)) (EJ Jᶜ r p ψ))) + … = …
  simp only [γ, EJ_u J, map_add, map_sub, LinearMap.add_apply, LinearMap.sub_apply] at E1 E2 ⊢
  --> E1 : (ip (EJ J p q ψ)) (EJ J r s ψ) + (ip (EJ Jᶜ p q ψ)) (EJ J r s ψ) + ((ip (EJ J p q ψ)) (EJ Jᶜ r s ψ) + (ip (EJ Jᶜ p q ψ)) (EJ Jᶜ r s ψ)) = (ip p) r * ((ip ψ) (EJ J q s ψ) + (ip ψ) (EJ Jᶜ q s ψ)) + Γ ψ q r p s
  --> E2 : (ip (EJ J s q ψ)) (EJ J r p ψ) + (ip (EJ Jᶜ s q ψ)) (EJ J r p ψ) + ((ip (EJ J s q ψ)) (EJ Jᶜ r p ψ) + (ip (EJ Jᶜ s q ψ)) (EJ Jᶜ r p ψ)) = (ip s) r * ((ip ψ) (EJ J q p ψ) + (ip ψ) (EJ Jᶜ q p ψ)) + Γ ψ q r s p
  --> ⊢ … + ((ip (EJ J p q ψ)) (EJ J r s ψ) - (ip (EJ Jᶜ p q ψ)) (EJ J r s ψ) - ((ip (EJ J p q ψ)) (EJ Jᶜ r s ψ) - (ip (EJ Jᶜ p q ψ)) (EJ Jᶜ r s ψ))) = 3 * ((ip p) r * ((ip ψ) (EJ J q s ψ) + (ip ψ) (EJ Jᶜ q s ψ))) - Γ ψ q r p s - 2 * Γ ψ q r s p
  linear_combination 2 * e2 h1 + 2 * e2 h2 - E1 - 2 * E2
section
variable {r : ℕ} {φ : ℕ → H1} (hS : PS r fun a b => (if a = b then 1 else 0) - ip (φ a) (φ b))
include hS
lemma bessel (j : Fin n) (M : HN n →ₗ[ℝ] HN n) (K : Submodule ℝ (HN n)) (hK : ∀ u ∈ K, ∀ f g, e j f g u ∈ K)
    (c : ∀ f g u, M (e j f g u) = e j f g (M u)) (p : ∀ u ∈ K, 0 ≤ ip u (M u)) (h : ψ ∈ K) :
    ∑ a ∈ range r, ip ψ (M (e j (φ a) (φ a) ψ)) ≤ ip ψ (M ψ) := by
  have G : PS r fun a b => ip ψ (e j (φ a) (φ b) (M ψ)) := fun t => by
    --> t : ℕ → ℝ  ⊢ 0 ≤ QF r (fun a b => (ip ψ) ((((e j) (φ a)) (φ b)) (M ψ))) t
    have := p (∑ a ∈ range r, t a • e j η (φ a) ψ) (sum_mem fun _ _ => K.smul_mem _ (hK _ h _ _))
    --> this : 0 ≤ (ip (∑ a ∈ range r, t a • (((e j) η) (φ a)) ψ)) (M (∑ a ∈ range r, t a • (((e j) η) (φ a)) ψ))
    simpa only [map_sum M, map_smul M, bil_sum, c, e_adj, e_e, ip_η, one_smul] using this
  have a := hS.tr (fun a b => by simp [ip_c (φ a), eq_comm]) G
  --> a : 0 ≤ ∑ i ∈ range r, ∑ j_1 ∈ range r, ((if i = j_1 then 1 else 0) - (ip (φ i)) (φ j_1)) * (ip ψ) ((((e j) (φ i)) (φ j_1)) (M ψ))
  have b := p (ψ - ∑ a ∈ range r, (1:ℝ) • e j (φ a) (φ a) ψ) (sub_mem h (sum_mem fun _ _ => K.smul_mem _ (hK _ h _ _)))
  --> b : 0 ≤ (ip (ψ - ∑ a ∈ range r, 1 • (((e j) (φ a)) (φ a)) ψ)) (M (ψ - ∑ a ∈ range r, 1 • (((e j) (φ a)) (φ a)) ψ))
  simp only [map_sub, LinearMap.sub_apply, map_sum M, map_smul M, bil_sum] at b
  --> b : 0 ≤ (ip ψ) (M ψ) - (ip (∑ a ∈ range r, 1 • (((e j) (φ a)) (φ a)) ψ)) (M ψ) - ((ip ψ) (∑ x ∈ range r, 1 • M ((((e j) (φ x)) (φ x)) ψ)) - QF r (fun i j_1 => (ip ((((e j) (φ i)) (φ i)) ψ)) (M ((((e j) (φ j_1)) (φ j_1)) ψ))) fun i => 1)
  simp [QF, c, e_adj, e_e] at b ⊢
  --> b : ∑ x ∈ range r, (ip ψ) ((((e j) (φ x)) (φ x)) (M ψ)) ≤ (ip ψ) (M ψ) - ∑ x ∈ range r, (ip ψ) ((((e j) (φ x)) (φ x)) (M ψ)) + ∑ x ∈ range r, ∑ x_1 ∈ range r, (ip (φ x)) (φ x_1) * (ip ψ) ((((e j) (φ x)) (φ x_1)) (M ψ))
  --> ⊢ ∑ x ∈ range r, (ip ψ) ((((e j) (φ x)) (φ x)) (M ψ)) ≤ (ip ψ) (M ψ)
  simp [sub_mul, -mem_range] at a
  --> a : ∑ x ∈ range r, ∑ x_1 ∈ range r, (ip (φ x)) (φ x_1) * (ip ψ) ((((e j) (φ x)) (φ x_1)) (M ψ)) ≤ ∑ x ∈ range r, (ip ψ) ((((e j) (φ x)) (φ x)) (M ψ))
  linarith
omit hS in
lemma sum_ne (F : Fin n → Fin n → ℝ) : ∑ i, ∑ j ∈ univ.erase i, F i j = ∑ i, ∑ j ∈ univ.erase i, F j i := by
  simp; /-> ⊢ ∑ x, ∑ j, F x j = ∑ x, ∑ j, F j x -/ exact sum_comm
omit hS in
lemma X_eq (ψ : HN n) (f g) : (n-1) * γ ψ f g - ∑ d ∈ range r, Γ ψ f (φ d) g (φ d) =
    ∑ i, ∑ j ∈ univ.erase i, (ip ψ (e i f g ψ) - ∑ d ∈ range r, ip ψ (e i f g (e j (φ d) (φ d) ψ))) := by
  simp only [sum_sub_distrib, Γ, sum_comm (s := range r)]; congr 1
  --> ⊢ (↑n - 1) * γ ψ f g = ∑ x, ∑ x_1 ∈ univ.erase x, (ip ψ) ((((e x) f) g) ψ)
  simp only [sum_erase_eq_sub (mem_univ _)]; /-> ⊢ (↑n - 1) * γ ψ f g = ∑ x, (∑ x_1, (ip ψ) ((((e x) f) g) ψ) - (ip ψ) ((((e x) f) g) ψ)) -/ simp [γ, EJ, mul_sum, sub_mul]
omit hS in
lemma e_QF (i : Fin n) (u v t) : QF r (fun a b => ip u (e i (φ a) (φ b) v)) t = ip u (e i (∑ a ∈ range r, t a • φ a) (∑ a ∈ range r, t a • φ a) v) := by
  simp [QF, mul_sum]; rw [sum_comm]; scongr; /-> x✝² : x✝³ ∈ range r;  x✝ : x✝¹ ∈ range r  ⊢ t x✝¹ * (ip u) ((((e i) (φ x✝¹)) (φ x✝³)) v) * t x✝³ = t x✝³ * (t x✝¹ * (ip u) ((((e i) (φ x✝¹)) (φ x✝³)) v)) -/ ring
lemma X1 (ψ : HN n) : PS r fun a c => (n-1) * γ ψ (φ a) (φ c) - ∑ d ∈ range r, Γ ψ (φ a) (φ d) (φ c) (φ d) := fun t => by
  --> ⊢ 0 ≤ QF r (fun a c => (↑n - 1) * γ ψ (φ a) (φ c) - ∑ d ∈ range r, Γ ψ (φ a) (φ d) (φ c) (φ d)) t
  simp only [X_eq]; simp only [QF_sum, QF_sub, e_QF]; generalize ∑ a ∈ range r, t a • φ a = o
  --> o : H1
  --> ⊢ 0 ≤ ∑ x, ∑ x_1 ∈ univ.erase x, ((ip ψ) ((((e x) o) o) ψ) - ∑ x_2 ∈ range r, (ip ψ) ((((e x) o) o) ((((e x_1) (φ x_2)) (φ x_2)) ψ)))
  refine sum_nonneg fun i _ => sum_nonneg fun j h => sub_nonneg.2 (bessel hS j _ ⊤ (by simp) (fun _ _ _ => e_c (ne_of_mem_erase h).symm ..) (fun u _ => ?_) trivial)
  --> i : Fin n;  x✝¹ : i ∈ univ;  j : Fin n;  h : j ∈ univ.erase i;  u : HN n;  x✝ : u ∈ ⊤
  --> ⊢ 0 ≤ (ip u) ((((e i) o) o) u)
  simpa [e_adj, e_e] using ip_pos (e i η o u)
lemma X2 (h : Fermi ψ) : PS r fun a c => 2 * (n * ip ψ ψ - ∑ d ∈ range r, γ ψ (φ d) (φ d)) * ip (φ a) (φ c) -
    ((n-1) * γ ψ (φ a) (φ c) - ∑ d ∈ range r, Γ ψ (φ a) (φ d) (φ c) (φ d)) := fun t => by
  --> ⊢ 0 ≤ QF r (fun a c => 2 * (↑n * (ip ψ) ψ - ∑ d ∈ range r, γ ψ (φ d) (φ d)) * (ip (φ a)) (φ c) - ((↑n - 1) * γ ψ (φ a) (φ c) - ∑ d ∈ range r, Γ ψ (φ a) (φ d) (φ c) (φ d))) t
  obtain ⟨J, h⟩ := h
  --> J : Finset (Fin n);  h : ψ ∈ Anti J ∧ ψ ∈ Anti Jᶜ
  simp only [X_eq]; simp only [QF_sum, QF_sub, e_QF, QF_mul]; rw [← bil_sum, sum_ne]; generalize ∑ a ∈ range r, t a • φ a = o
  --> o : H1
  --> ⊢ 0 ≤ … * (ip o) o - ∑ i, ∑ j ∈ univ.erase i, ((ip ψ) ((((e j) o) o) ψ) - ∑ x ∈ range r, (ip ψ) ((((e j) o) o) ((((e i) (φ x)) (φ x)) ψ)))
  have : n * ip ψ ψ - ∑ d ∈ range r, γ ψ (φ d) (φ d) = ∑ j, (ip ψ ψ - ∑ d ∈ range r, ip ψ (e j (φ d) (φ d) ψ)) := by
    simp [γ, EJ]; /-> ⊢ ∑ d ∈ range r, ∑ x, (ip ψ) ((((e x) (φ d)) (φ d)) ψ) = ∑ x, ∑ d ∈ range r, (ip ψ) ((((e x) (φ d)) (φ d)) ψ) -/ exact sum_comm
  rw [this, mul_sum, sum_mul, sub_nonneg]; refine sum_le_sum fun j _ => ?_
  --> j : Fin n;  x✝ : j ∈ univ
  --> ⊢ ∑ j_1 ∈ univ.erase j, ((ip ψ) ((((e j_1) o) o) ψ) - ∑ x ∈ range r, (ip ψ) ((((e j_1) o) o) ((((e j) (φ x)) (φ x)) ψ))) ≤ 2 * ((ip ψ) ψ - ∑ d ∈ range r, (ip ψ) ((((e j) (φ d)) (φ d)) ψ)) * (ip o) o
  have := bessel hS j ((2*ip o o) • LinearMap.id - ∑ i ∈ univ.erase j, e i o o) (Anti (J.erase j) ⊓ Anti (Jᶜ.erase j)) (ψ := ψ)
    (fun u h f g => ⟨anti_e (by simp) h.1 f g, anti_e (by simp) h.2 f g⟩) (fun f g u => by
      --> f g : H1;  u : HN n
      --> ⊢ ((2 * (ip o) o) • LinearMap.id - ∑ i ∈ univ.erase j, ((e i) o) o) ((((e j) f) g) u) = (((e j) f) g) (((2 * (ip o) o) • LinearMap.id - ∑ i ∈ univ.erase j, ((e i) o) o) u)
      simp [-sum_erase_eq_sub]; exact sum_congr rfl fun i h => e_c (ne_of_mem_erase h) ..) (fun u h => by
      --> u : HN n;  h : u ∈ Anti (J.erase j) ⊓ Anti (Jᶜ.erase j)
      --> ⊢ 0 ≤ (ip u) (((2 * (ip o) o) • LinearMap.id - ∑ i ∈ univ.erase j, ((e i) o) o) u)
      have a := pauli h.1 o; have b := pauli h.2 o
      --> a : (ip u) (EJ (J.erase j) o o u) ≤ (ip o) o * (ip u) u
      --> b : (ip u) (EJ (Jᶜ.erase j) o o u) ≤ (ip o) o * (ip u) u
      rw [← union_compl J, erase_union_distrib, sum_union (disjoint_compl_right.mono (erase_subset _ _) (erase_subset _ _))]
      --> ⊢ 0 ≤ (ip u) (((2 * (ip o) o) • LinearMap.id - (∑ x ∈ J.erase j, ((e x) o) o + ∑ x ∈ Jᶜ.erase j, ((e x) o) o)) u)
      simp [-sum_erase_eq_sub, EJ] at a b ⊢; /-> a : ∑ x ∈ J.erase j, (ip u) ((((e x) o) o) u) ≤ (ip o) o * (ip u) u;  b : ∑ x ∈ Jᶜ.erase j, (ip u) ((((e x) o) o) u) ≤ (ip o) o * (ip u) u  ⊢ ∑ x ∈ J.erase j, (ip u) ((((e x) o) o) u) + ∑ x ∈ Jᶜ.erase j, (ip u) ((((e x) o) o) u) ≤ 2 * (ip o) o * (ip u) u -/ linarith)
    ⟨fun a ha b hb => h.1 a (mem_of_mem_erase ha) b (mem_of_mem_erase hb), fun a ha b hb => h.2 a (mem_of_mem_erase ha) b (mem_of_mem_erase hb)⟩
  --> this : ∑ a ∈ range r, (ip ψ) (((2 * (ip o) o) • LinearMap.id - ∑ i ∈ univ.erase j, ((e i) o) o) ((((e j) (φ a)) (φ a)) ψ)) ≤ (ip ψ) (((2 * (ip o) o) • LinearMap.id - ∑ i ∈ univ.erase j, ((e i) o) o) ψ)
  simp [-sum_erase_eq_sub, ← mul_sum, sum_comm (s := range r)] at this ⊢; /-> this : 2 * (ip o) o * ∑ i ∈ range r, (ip ψ) ((((e j) (φ i)) (φ i)) ψ) ≤ 2 * (ip o) o * (ip ψ) ψ - ∑ x ∈ univ.erase j, (ip ψ) ((((e x) o) o) ψ) + ∑ y ∈ univ.erase j, ∑ x ∈ range r, (ip ψ) ((((e y) o) o) ((((e j) (φ x)) (φ x)) ψ))  ⊢ ∑ x ∈ univ.erase j, (ip ψ) ((((e x) o) o) ψ) ≤ … + ∑ x ∈ univ.erase j, ∑ x_1 ∈ range r, (ip ψ) ((((e x) o) o) ((((e j) (φ x_1)) (φ x_1)) ψ)) -/ linarith
lemma X3 (ψ : HN n) : ∑ a ∈ range r, ((n-1) * γ ψ (φ a) (φ a) - ∑ d ∈ range r, Γ ψ (φ a) (φ d) (φ a) (φ d)) ≤
    (n-1) * (n * ip ψ ψ - ∑ d ∈ range r, γ ψ (φ d) (φ d)) := by
  have : (n-1) * (n * ip ψ ψ - ∑ d ∈ range r, γ ψ (φ d) (φ d)) = ∑ i, ∑ j ∈ univ.erase i, (ip ψ ψ - ∑ d ∈ range r, ip ψ (e j (φ d) (φ d) ψ)) := by
    simp only [sum_erase_eq_sub (mem_univ _)]; simp [γ, EJ, sum_comm (s := range r)]; /-> ⊢ (↑n - 1) * (↑n * (ip ψ) ψ - ∑ y, ∑ x ∈ range r, (ip ψ) ((((e y) (φ x)) (φ x)) ψ)) = ↑n * (↑n * (ip ψ) ψ) - ↑n * ∑ x, ∑ d ∈ range r, (ip ψ) ((((e x) (φ d)) (φ d)) ψ) - (↑n * (ip ψ) ψ - ∑ x, ∑ d ∈ range r, (ip ψ) ((((e x) (φ d)) (φ d)) ψ)) -/ ring
  simp only [this, X_eq]; rw [sum_comm]; refine sum_le_sum fun i _ => ?_
  --> i : Fin n;  x✝ : i ∈ univ
  --> ⊢ ∑ x ∈ range r, ∑ j ∈ univ.erase i, ((ip ψ) ((((e i) (φ x)) (φ x)) ψ) - ∑ d ∈ range r, (ip ψ) ((((e i) (φ x)) (φ x)) ((((e j) (φ d)) (φ d)) ψ))) ≤ ∑ j ∈ univ.erase i, ((ip ψ) ψ - ∑ d ∈ range r, (ip ψ) ((((e j) (φ d)) (φ d)) ψ))
  rw [sum_comm]; refine sum_le_sum fun j h => ?_
  --> j : Fin n;  h : j ∈ univ.erase i  ⊢ ∑ x ∈ range r, … ≤ (ip ψ) ψ - …
  have := bessel hS j (LinearMap.id - ∑ a ∈ range r, e i (φ a) (φ a)) ⊤ (ψ := ψ) (by simp) (by simp [e_c (ne_of_mem_erase h)])
    (fun u _ => by simpa using bessel hS i LinearMap.id ⊤ (ψ := u) (by simp) (by simp) (fun u _ => ip_pos u) trivial) trivial
  --> this : ∑ a ∈ range r, (ip ψ) ((LinearMap.id - ∑ a ∈ range r, ((e i) (φ a)) (φ a)) ((((e j) (φ a)) (φ a)) ψ)) ≤ (ip ψ) ((LinearMap.id - ∑ a ∈ range r, ((e i) (φ a)) (φ a)) ψ)
  simp at this ⊢; rw [sum_comm]; /-> this : ∑ x ∈ range r, (ip ψ) ((((e j) (φ x)) (φ x)) ψ) ≤ (ip ψ) ψ - ∑ x ∈ range r, (ip ψ) ((((e i) (φ x)) (φ x)) ψ) + ∑ x ∈ range r, ∑ x_1 ∈ range r, (ip ψ) ((((e i) (φ x_1)) (φ x_1)) ((((e j) (φ x)) (φ x)) ψ))  ⊢ ∑ x ∈ range r, (ip ψ) ((((e i) (φ x)) (φ x)) ψ) ≤ … + ∑ y ∈ range r, ∑ x ∈ range r, (ip ψ) ((((e i) (φ x)) (φ x)) ((((e j) (φ y)) (φ y)) ψ)) -/ linarith
end

lemma slice2 {i j : Fin n} (h : i ≠ j) {F : X n → ℝ} (d : Dec F) (k : ∀ x, 0 ≤ ∫ y, ∫ z, F (update (update x i y) j z)) : 0 ≤ ∫ x, F x := by
  have D := dec_e j (N 1 0) (g := fun _ => 1) (PB.const 1) d
  --> D : Dec fun x => H.fn (N 1 0) (x j) * ∫ (y : Space), 1 * F (update x j y)
  refine (slice0 i D.int fun x => ?_).trans (slice_le j D d fun x => by simp [integral_mul_const, N_int])
  --> x : Fin n → Space
  --> ⊢ 0 ≤ ∫ (y : Space), H.fn (N 1 0) (update x i y j) * ∫ (y_1 : Space), 1 * F (update (update x i y) j y_1)
  simp only [update_of_ne h.symm, integral_const_mul, one_mul, N_a one_pos]
  --> ⊢ 0 ≤ ng 1 (‖x j - 0‖ ^ 2) * ∫ (a : Space) (y : Space), F (update (update x i a) j y)
  exact mul_nonneg (ng_pos one_pos _).le (k x)
def I2 {i j : Fin n} (h : i ≠ j) (x : X n) : HN n →ₗ[ℝ] ℝ := II ∘ₗ
  { toFun u := .mk _ (u.dec.comp (fun p : Space × Space => update (update x i p.1) j p.2) (by fun_prop) fun p =>
      max_le (by simpa [h] using norm_le_pi_norm (update (update x i p.1) j p.2) i) (by simpa using norm_le_pi_norm (update (update x i p.1) j p.2) j))
    map_add' u v := by ext; /-> x✝ : Space × Space  ⊢ (H.mk (fun x_1 => H.fn (u + v) (update (update x i x_1.1) j x_1.2)) ⋯).fn x✝ = (H.mk (fun x_1 => H.fn u (update (update x i x_1.1) j x_1.2)) ⋯ + H.mk (fun x_1 => H.fn v (update (update x i x_1.1) j x_1.2)) ⋯).fn x✝ -/ simp
    map_smul' u v := by ext; simp }
lemma I2_a {i j : Fin n} (h : i ≠ j) (x u) : I2 h x u = ∫ y, ∫ z, u (update (update x i y) j z) := by
  rw [I2, LinearMap.comp_apply, II_a, Measure.volume_eq_prod, integral_prod _ (H.dec _).int]; /-> ⊢ ∫ (x_1 : Space) (y : Space), ({ toFun := fun u => H.mk (fun x_2 => H.fn u (update (update x i x_2.1) j x_2.2)) ⋯, map_add' := ⋯, map_smul' := ⋯ } u).fn (x_1, y) = … -/ simp
/-- A linear witness for `Ω ≤ U⁻¹`. -/
def Lin (m : ℕ) (L : (ℕ → ℝ) → ℝ) := ∀ n (T : ℕ → HN n), ∃ w : HN n, ∀ x c (t : ℕ → ℝ), (∀ k, T k x = c * t k) → w x = c * L t
def Baz (m : ℕ) (U Ω : ℕ → ℕ → ℝ) := ∃ Y : (ℕ → ℝ) → ℕ → ℝ, (∀ k, Lin m (Y · k)) ∧ ∀ t, QF m Ω t ≤ 2 * ∑ k ∈ range m, Y t k * t k - QF m U (Y t)
lemma bazley {i j : Fin n} (h : i ≠ j) (ψ : HN n) (a b : ℕ → H1) (u : Space → Space → ℝ) (pu : PB fun x : X n => u (x i) (x j)) {m Ω}
    (B : Baz m (fun k l => ∫ y, ∫ z, (a k * a l) y * (b k * b l) z * u y z) Ω) :
    ∃ Z : HN n, (∀ x w, 0 < u (x i) (x j) → 1 ≤ u (x i) (x j) * w → Z x ≤ w * ψ x ^ 2) ∧
      ∑ k ∈ range m, ∑ l ∈ range m, Ω k l * ip ψ (e i (a k) (a l) (e j (b k) (b l) ψ)) ≤ II Z := by
  obtain ⟨Y, L, B⟩ := B
  --> Y : (ℕ → ℝ) → ℕ → ℝ;  L : ∀ (k : ℕ), Lin m fun x => Y x k
  --> B : ∀ (t : ℕ → ℝ), QF m Ω t ≤ 2 * ∑ k ∈ range m, Y t k * t k - QF m … (Y t)
  choose w hw using fun k => L k n fun l => e i (a k) (a l) (e j (b k) (b l) ψ)
  --> w : ℕ → HN n
  --> hw : ∀ (k : ℕ) (x : X n) (c : ℝ) (t : ℕ → ℝ), (∀ (k_1 : ℕ), H.fn ((((e i) (a k)) (a k_1)) ((((e j) (b k)) (b k_1)) ψ)) x = c * t k_1) → H.fn (w k) x = c * (fun x => Y x k) t
  let t (x k) := c2 i j (a k) (b k) ψ x
  replace hw (k x) := hw k x _ (t x) fun l => ee_a h ..
  --> hw : ∀ (k : ℕ) (x : X n), H.fn (w k) x = H.fn (a k) (x i) * H.fn (b k) (x j) * (fun x => Y x k) (t x)
  have tu (c d x y z) : c2 i j c d ψ (update (update x i y) j z) = c2 i j c d ψ x := by
    simp only [c2, update_comm h.symm, update_idem]
  let M : HN n →ₗ[ℝ] HN n := ⟨⟨fun v => .mk _ (v.dec.mul pu), by intros; ext; simp; ring⟩, by intros; ext; simp; /-> m✝ : ℝ;  x✝ : X n  ⊢ m✝ * H.fn x✝¹ x✝ * u (x✝ i) (x✝ j) = m✝ * (H.fn x✝¹ x✝ * u (x✝ i) (x✝ j)) -/ ring⟩
  have Ma (v x) : M v x = v x * u (x i) (x j) := by simp [M]
  clear_value M
  let Z : HN n := (2:ℝ) • ∑ k ∈ range m, ψ * w k - ∑ k ∈ range m, ∑ l ∈ range m, M (w k * w l)
  refine ⟨Z, fun x v p q => ?_, ?_⟩
  --> x : X n;  v : ℝ;  p : 0 < u (x i) (x j);  q : 1 ≤ u (x i) (x j) * v  ⊢ H.fn Z x ≤ v * H.fn ψ x ^ 2
  · simp only [Z, H.sub_a, H.smul_a, H.sum_a, H.mul_a, Ma, ← mul_sum, ← sum_mul]
    --> ⊢ 2 * (H.fn ψ x * ∑ i ∈ range m, H.fn (w i) x) - ((∑ i ∈ range m, H.fn (w i) x) * ∑ i ∈ range m, H.fn (w i) x) * u (x i) (x j) ≤ v * H.fn ψ x ^ 2
    refine le_of_mul_le_mul_left ?_ p
    --> ⊢ u (x i) (x j) * (… - …) ≤ u (x i) (x j) * (v * H.fn ψ x ^ 2)
    linear_combination sq_nonneg (ψ x - u (x i) (x j) * ∑ k ∈ range m, w k x) + ψ x^2 * q
  --> ⊢ ∑ k ∈ range m, ∑ l ∈ range m, Ω k l * (ip ψ) ((((e i) (a k)) (a l)) ((((e j) (b k)) (b l)) ψ)) ≤ II Z
  have := slice2 h (Z - ∑ k ∈ range m, ∑ l ∈ range m, Ω k l • (ψ * e i (a k) (a l) (e j (b k) (b l) ψ))).dec fun x => by
    --> x : Fin n → Space
    --> ⊢ 0 ≤ ∫ (y : Space) (z : Space), H.fn (Z - ∑ k ∈ range m, ∑ l ∈ range m, Ω k l • (ψ * (((e i) (a k)) (a l)) ((((e j) (b k)) (b l)) ψ))) (update (update x i y) j z)
    have e0 (k c) (v : HN n) (q : ∀ y z, v (update (update x i y) j z) = a k y * b k z * c) : I2 h x (ψ * v) = c * t x k := by
      simp only [I2_a, t, c2, ← integral_const_mul, H.mul_a, q]; /-> ⊢ ∫ (y : Space) (z : Space), H.fn ψ (update (update x i y) j z) * (H.fn (a k) y * H.fn (b k) z * c) = ∫ (a_1 : Space) (a_2 : Space), c * (H.fn (a k) a_1 * H.fn (b k) a_2 * H.fn ψ (update (update x i a_1) j a_2)) -/ exact icongr fun _ => icongr fun _ => by ring
    have e1 (k) := e0 k (Y (t x) k) (w k) (by simp [hw, t, tu, h])
    --> e1 : ∀ (k : ℕ), (I2 h x) (ψ * w k) = Y (t x) k * t x k
    have e2 (k l) := e0 k (t x l) (e i (a k) (a l) (e j (b k) (b l) ψ)) (by simp [ee_a h, t, tu, h])
    --> e2 : ∀ (k l : ℕ), (I2 h x) (ψ * (((e i) (a k)) (a l)) ((((e j) (b k)) (b l)) ψ)) = t x l * t x k
    have e3 (k l) : I2 h x (M (w k * w l)) = Y (t x) k * (∫ y, ∫ z, (a k * a l) y * (b k * b l) z * u y z) * Y (t x) l := by
      simp only [I2_a, ← integral_const_mul, ← integral_mul_const]; /-> ⊢ ∫ (y : Space) (z : Space), H.fn (M (w k * w l)) (update (update x i y) j z) = ∫ (a_1 : Space) (a_2 : Space), Y (t x) k * (H.fn (a k * a l) a_1 * H.fn (b k * b l) a_2 * u a_1 a_2) * Y (t x) l -/ exact icongr fun _ => icongr fun _ => by simp [Ma, hw, t, tu, h]; /-> x✝¹ x✝ : Space  ⊢ H.fn (a k) x✝¹ * H.fn (b k) x✝ * Y (fun k => c2 i j (a k) (b k) ψ x) k * (H.fn (a l) x✝¹ * H.fn (b l) x✝ * Y (fun k => c2 i j (a k) (b k) ψ x) l) * u x✝¹ x✝ = Y (fun k => c2 i j (a k) (b k) ψ x) k * (H.fn (a k) x✝¹ * H.fn (a l) x✝¹ * (H.fn (b k) x✝ * H.fn (b l) x✝) * u x✝¹ x✝) * Y (fun k => c2 i j (a k) (b k) ψ x) l -/ ring
    rw [← I2_a h]; simp only [Z, map_sub, map_sum, map_smul, e1, e2, e3, smul_eq_mul, sub_nonneg]
    --> ⊢ ∑ x_1 ∈ range m, ∑ x_2 ∈ range m, Ω x_1 x_2 * (t x x_2 * t x x_1) ≤ 2 * ∑ x_1 ∈ range m, Y (t x) x_1 * t x x_1 - ∑ x_1 ∈ range m, ∑ x_2 ∈ range m, (Y (t x) x_1 * ∫ (y : Space) (z : Space), H.fn (a x_1 * a x_2) y * H.fn (b x_1 * b x_2) z * u y z) * Y (t x) x_2
    refine le_trans (le_of_eq ?_) (B (t x)); unfold QF; scongr; /-> x✝² : x✝³ ∈ range m;  x✝ : x✝¹ ∈ range m  ⊢ Ω x✝³ x✝¹ * (t x x✝¹ * t x x✝³) = t x x✝³ * Ω x✝³ x✝¹ * t x x✝¹ -/ ring
  --> this : 0 ≤ ∫ (x : X n), H.fn (Z - ∑ k ∈ range m, ∑ l ∈ range m, Ω k l • (ψ * (((e i) (a k)) (a l)) ((((e j) (b k)) (b l)) ψ))) x
  rw [← II_a] at this; /-> this : 0 ≤ II (Z - ∑ k ∈ range m, ∑ l ∈ range m, Ω k l • (ψ * (((e i) (a k)) (a l)) ((((e j) (b k)) (b l)) ψ))) -/ simpa [ip_I] using this
lemma sl_mul (i : Fin n) (x u v) : sl i x (u*v) = sl i x u * sl i x v := by ext; /-> x✝ : Space  ⊢ H.fn ((sl i x) (u * v)) x✝ = H.fn ((sl i x) u * (sl i x) v) x✝ -/ simp
def mu (i : Fin n) (f : H1) (u : HN n) : HN n := .mk (fun x => f (x i) * u x) (by dec)
@[simp] lemma mu_a (i : Fin n) (f u x) : mu i f u x = f (x i) * u x := by simp [mu]
lemma sl_mu (i : Fin n) (x f u) : sl i x (mu i f u) = f * sl i x u := by ext; /-> x✝ : Space  ⊢ H.fn ((sl i x) (mu i f u)) x✝ = H.fn (f * (sl i x) u) x✝ -/ simp
lemma comm_id (ψ : HN n) (F : H1) (r) (φ : ℕ → H1) (L : ℕ → ℕ → ℝ) (h : ∀ p < r, ∀ q < r, L p q = -L q p) (i) :
    ip (mu i F ψ) (∑ p ∈ range r, ∑ q ∈ range r, L p q • EJ univ (φ p) (φ q) ψ) = ∑ p ∈ range r, ∑ q ∈ range r, L p q * ip ψ (e i (F * φ p) (φ q) ψ) := by
  simp only [EJ, map_sum, map_smul, smul_eq_mul, mul_sum, sum_comm (s := range r) (t := (univ : Finset (Fin n)))]
  --> ⊢ ∑ y, ∑ x ∈ range r, ∑ x_1 ∈ range r, L x x_1 * (ip (mu i F ψ)) ((((e y) (φ x)) (φ x_1)) ψ) = …
  rw [sum_eq_single_of_mem i (mem_univ _)]
  --> ⊢ ∑ x ∈ range r, ∑ x_1 ∈ range r, L x x_1 * (ip (mu i F ψ)) ((((e i) (φ x)) (φ x_1)) ψ) = …
  · scongr; congr 1; refine ip_sl i fun x => ?_
    --> x✝² : x✝³ ∈ range r;  x✝ : x✝¹ ∈ range r;  x : X n
    --> ⊢ (ip ((sl i x) (mu i F ψ))) ((sl i x) ((((e i) (φ x✝³)) (φ x✝¹)) ψ)) = (ip ((sl i x) ψ)) ((sl i x) ((((e i) (F * φ x✝³)) (φ x✝¹)) ψ))
    simp only [sl_e, sl_mu, map_smul]; /-> ⊢ (ip (φ x✝¹)) ((sl i x) ψ) • (ip (F * (sl i x) ψ)) (φ x✝³) = (ip (φ x✝¹)) ((sl i x) ψ) • (ip ((sl i x) ψ)) (F * φ x✝³) -/ rw [ip_m, ip_c (F * _)]
  --> ⊢ ∀ b ∈ univ, b ≠ i → ∑ x ∈ range r, ∑ x_1 ∈ range r, L x x_1 * (ip (mu i F ψ)) ((((e b) (φ x)) (φ x_1)) ψ) = 0
  intro j _ ne
  --> j : Fin n;  a✝ : j ∈ univ;  ne : j ≠ i
  --> ⊢ ∑ x ∈ range r, ∑ x_1 ∈ range r, L x x_1 * (ip (mu i F ψ)) ((((e j) (φ x)) (φ x_1)) ψ) = 0
  have s (f g) : ip (mu i F ψ) (e j f g ψ) = ip (mu i F ψ) (e j g f ψ) := ip_sl j fun x => by
    --> f g : H1;  x : X n
    --> ⊢ (ip ((sl j x) (mu i F ψ))) ((sl j x) ((((e j) f) g) ψ)) = (ip ((sl j x) (mu i F ψ))) ((sl j x) ((((e j) g) f) ψ))
    rw [show sl j x (mu i F ψ) = F (x i) • sl j x ψ by ext; /-> x✝ : Space  ⊢ H.fn ((sl j x) (mu i F ψ)) x✝ = H.fn (H.fn F (x i) • (sl j x) ψ) x✝ -/ simp [ne.symm]]
    --> ⊢ (ip (H.fn F (x i) • (sl j x) ψ)) ((sl j x) ((((e j) f) g) ψ)) = (ip (H.fn F (x i) • (sl j x) ψ)) ((sl j x) ((((e j) g) f) ψ))
    simp only [sl_e, map_smul, LinearMap.smul_apply, smul_eq_mul, ip_c f, ip_c g]; /-> ⊢ (ip ((sl j x) ψ)) g * (H.fn F (x i) * (ip ((sl j x) ψ)) f) = (ip ((sl j x) ψ)) f * (H.fn F (x i) * (ip ((sl j x) ψ)) g) -/ ring
  rw [← self_eq_neg]; simp only [← sum_neg_distrib]; rw [sum_comm]
  --> ⊢ ∑ y ∈ range r, ∑ x ∈ range r, L x y * (ip (mu i F ψ)) ((((e j) (φ x)) (φ y)) ψ) = ∑ x ∈ range r, ∑ x_1 ∈ range r, -(L x x_1 * …)
  refine sum_congr rfl fun p hp => sum_congr rfl fun q hq => ?_
  --> p : ℕ;  hp : p ∈ range r;  q : ℕ;  hq : q ∈ range r
  --> ⊢ L q p * (ip (mu i F ψ)) ((((e j) (φ q)) (φ p)) ψ) = -(L p q * (ip (mu i F ψ)) ((((e j) (φ p)) (φ q)) ψ))
  rw [s, h p (mem_range.1 hp) q (mem_range.1 hq)]; /-> ⊢ L q p * (ip (mu i F ψ)) ((((e j) (φ p)) (φ q)) ψ) = -(-L q p * (ip (mu i F ψ)) ((((e j) (φ p)) (φ q)) ψ)) -/ ring
end HP
end

noncomputable section
namespace HP
open MeasureTheory Finset Function Numerics
set_option maxHeartbeats 600000
set_option autoImplicit false
lemma tri_s (i) : tri (i+1) = tri i + i + 1 := by
  unfold tri; rw [show (i+1)*(i+1+1) = i*(i+1)+2*(i+1) by ring]; omega
lemma tri_m : Monotone tri := monotone_nat_of_le_succ fun i => by rw [tri_s]; omega
lemma ti_spec (u) : tri (ti u) ≤ u ∧ u < tri (ti u + 1) := by
  induction u with
  | zero => rw [ti]; simp [tri]
  | succ u ih =>
    rw [ti]; simp only [Nat.add_one_ne_zero, if_false, Nat.add_sub_cancel]
    have := tri_s (ti u + 1); split_ifs <;> omega
lemma le_ti {i u} : i ≤ ti u ↔ tri i ≤ u :=
  ⟨fun h => (tri_m h).trans (ti_spec u).1, fun h => Nat.le_of_lt_succ (tri_m.reflect_lt (h.trans_lt (ti_spec u).2))⟩
lemma tj_le (u) : tj u ≤ ti u := by have := ti_spec u; rw [tri_s] at this; unfold tj; omega
lemma ti_tr (i j) : ti (tr i j) = max i j := by
  refine le_antisymm (Nat.le_of_lt_add_one (not_le.1 ?_)) ?_ <;> simp only [le_ti, tr, tri_s] <;> omega
lemma tr_cases (i j) : (ti (tr i j) = i ∧ tj (tr i j) = j) ∨ (ti (tr i j) = j ∧ tj (tr i j) = i) := by
  simp only [tj, ti_tr]; unfold tr; /-> ⊢ max i j = i ∧ tri (max i j) + min i j - tri (max i j) = j ∨ max i j = j ∧ tri (max i j) + min i j - tri (max i j) = i -/ omega
lemma tr_c (i j) : tr i j = tr j i := by simp [tr, max_comm, min_comm]
def mi : Space ≃ₗᵢ[ℝ] Space := .piLpCongrRight 2 fun k => if k = 2 then .refl ℝ ℝ else .neg ℝ
lemma mi_a (x) : mi x = !₂[-x 0, -x 1, x 2] := by ext k; /-> k : Fin 3  ⊢ (mi x).ofLp k = !₂[-x.ofLp 0, -x.ofLp 1, x.ofLp 2].ofLp k -/ fin_cases k <;> simp [mi]
@[simp] lemma mi_mi (x) : mi (mi x) = x := by ext k; /-> k : Fin 3  ⊢ (mi (mi x)).ofLp k = x.ofLp k -/ fin_cases k <;> simp [mi_a]
lemma mi_n (x y) : ‖mi x - y‖ = ‖x - mi y‖ := by rw [← mi.norm_map]; /-> ⊢ ‖mi (mi x - y)‖ = ‖x - mi y‖ -/ simp
def M : H1 →ₗ[ℝ] H1 where
  toFun u := .mk _ (u.dec.comp mi mi.continuous (by simp))
  map_add' u v := by ext; /-> x✝ : Space  ⊢ (H.mk (fun x => H.fn (u + v) (mi x)) ⋯).fn x✝ = H.fn (H.mk (fun x => H.fn u (mi x)) ⋯ + H.mk (fun x => H.fn v (mi x)) ⋯) x✝ -/ simp
  map_smul' u v := by ext; /-> x✝ : Space  ⊢ (H.mk (fun x => H.fn (u • v) (mi x)) ⋯).fn x✝ = H.fn ((RingHom.id ℝ) u • H.mk (fun x => H.fn v (mi x)) ⋯) x✝ -/ simp
@[simp] lemma M_a (u x) : M u x = u (mi x) := by simp [M]
attribute [irreducible] M mi
@[simp] lemma M_M (u) : M (M u) = u := by ext; /-> x✝ : Space  ⊢ H.fn (M (M u)) x✝ = H.fn u x✝ -/ simp
lemma M_mul (u v) : M (u*v) = M u * M v := by ext; /-> x✝ : Space  ⊢ H.fn (M (u * v)) x✝ = H.fn (M u * M v) x✝ -/ simp
lemma M_N (s c) : M (N s c) = N s (mi c) := by unfold N; /-> ⊢ M (if h : 0 < s then H.mk (fun x => ng s (‖x - c‖ ^ 2)) ⋯ else 0) = if h : 0 < s then H.mk (fun x => ng s (‖x - mi c‖ ^ 2)) ⋯ else 0 -/ split_ifs <;> ext <;> simp [mi_n]
lemma M_AN (a b s c) : M (AN a b s c) = AN a b s (mi c) := by ext; /-> ⊢ H.fn (M (AN a b s c)) x✝ = H.fn (AN a b s (mi c)) x✝ -/ simp [AN, ← M_N, mi_n]
lemma int_mi (f : Space → ℝ) : ∫ x, f (mi x) = ∫ x, f x := mi.measurePreserving.integral_comp mi.toHomeomorph.measurableEmbedding f
def Inv (B : H1 →ₗ[ℝ] H1 →ₗ[ℝ] ℝ) := ∀ f g, B (M f) g = B f (M g)
lemma ip_M : Inv ip := fun f g => by rw [ip_a, ip_a, ← int_mi]; /-> ⊢ ∫ (x : Space), H.fn (M f) (mi x) * H.fn g (mi x) = ∫ (x : Space), H.fn f x * H.fn (M g) x -/ simp
def Sy (s : ℕ) : H1 →ₗ[ℝ] H1 := LinearMap.id + sg s • M
lemma Sy_a (s f) : Sy s f = f + sg s • M f := rfl
attribute [irreducible] Sy
def Mo (o : ℕ) (f : H1) := if o % 2 = 0 then f else M f
def Par (s : ℕ) (f : H1) := M f = sg s • f
lemma sg_add (s t) : sg (s+t) = sg s * sg t := by unfold sg; split_ifs <;> first | omega | simp
lemma sg_sq (s) : sg s * sg s = 1 := by unfold sg; split_ifs <;> simp
lemma pm_e (s a b) : pm s a b = a + sg s * b := by unfold pm sg; split_ifs <;> ring
lemma sg_cg {s t} (h : s % 2 = t % 2) : sg s = sg t := by simp only [sg, h]
lemma Sy_cg {s t} (h : s % 2 = t % 2) (f) : Sy s f = Sy t f := by simp only [Sy_a, sg_cg h]
lemma par_Sy (s f) : Par s (Sy s f) := by simp [Par, Sy_a, smul_smul, sg_sq, add_comm]
lemma Par.mul {s t f g} (a : Par s f) (b : Par t g) : Par (s+t) (f*g) := by
  unfold Par at *; /-> a : M f = sg s • f;  b : M g = sg t • g  ⊢ M (f * g) = sg (s + t) • (f * g) -/ rw [M_mul, a, b, sg_add, smul_mul_smul_comm]
lemma Par.Sy {t g} (b : Par t g) (s f) : Sy s f * g = Sy (s+t) (f*g) := by
  rw [Sy_a, Sy_a, M_mul, b, sg_add, mul_smul_comm, smul_smul, mul_assoc, sg_sq, mul_one, add_mul, smul_mul_assoc]
lemma Par.sum {s} {f : ℕ → H1} (a : ∀ i, Par s (f i)) (n) (c : ℕ → ℝ) : Par s (∑ i ∈ range n, c i • f i) := by
  unfold Par at *; /-> a : ∀ (i : ℕ), M (f i) = sg s • f i  ⊢ M (∑ i ∈ range n, c i • f i) = sg s • ∑ i ∈ range n, c i • f i -/ simp [a, smul_sum, smul_smul, mul_comm]
lemma Inv.zero {B s t f g} (I : Inv B) (a : Par s f) (b : Par t g) (h : s % 2 ≠ t % 2) : B f g = 0 := by
  have := I f g; rw [a, b] at this; unfold sg at this; /-> this : (B ((if s % 2 = 0 then 1 else -1) • f)) g = (B f) ((if t % 2 = 0 then 1 else -1) • g) -/ split_ifs at this <;> simp at this <;> first | omega | linarith
lemma Inv.same {B} (I : Inv B) (s f g) : B (Sy s f) (Sy s g) = 2 * pm s (B f (Mo 0 g)) (B f (Mo 1 g)) := by
  simp [Sy_a, I _ _, pm_e, Mo]; /-> ⊢ (B f) g + sg s * (B f) (M g) + sg s * ((B f) (M g) + sg s * (B f) g) = 2 * ((B f) g + sg s * (B f) (M g)) -/ linear_combination B f g * sg_sq s
lemma Inv.sy {B} (I : Inv B) (s t f g) : B (Sy s f) (Sy t g) = if s % 2 = t % 2 then 2 * pm s (B f (Mo 0 g)) (B f (Mo 1 g)) else 0 := by
  split_ifs with h
  --> h : s % 2 = t % 2  ⊢ (B ((Sy s) f)) ((Sy t) g) = 2 * pm s ((B f) (Mo 0 g)) ((B f) (Mo 1 g))
  · rw [← Sy_cg h, I.same]
  --> h : ¬s % 2 = t % 2  ⊢ (B ((Sy s) f)) ((Sy t) g) = 0
  · exact I.zero (par_Sy _ _) (par_Sy _ _) h
def pt (p : ℕ) : Space := !₂[px p, py p, pz p]
def gg (p : ℕ) := N (ps p) (pt p)
lemma ps_pos (p) : 0 < ps p := Real.exp_pos _
lemma ng_e : Numerics.ng = ng := rfl
lemma dd_e (x y : Space) : ‖x-y‖^2 = dd (x 0 - y 0) (x 1 - y 1) (x 2 - y 2) := by simp only [nsq, dd, Fin.sum_univ_three]; ring
lemma pd_e (p q) : pd p q = ‖pt p - pt q‖^2 := by rw [dd_e]; /-> ⊢ pd p q = dd ((pt p).ofLp 0 - (pt q).ofLp 0) ((pt p).ofLp 1 - (pt q).ofLp 1) ((pt p).ofLp 2 - (pt q).ofLp 2) -/ rfl
lemma odd2 (i : ℕ) : (2*i+1)/2 = i := by omega
lemma ps_1 (i) : ps (2*i+1) = ps (2*i) := by simp [ps, odd2]
lemma pt_1 (i) : pt (2*i+1) = mi (pt (2*i)) := by simp [mi_a, pt, px, py, pz, sg, odd2]
lemma gg_1 (i) : gg (2*i+1) = M (gg (2*i)) := by simp [gg, M_N, ps_1, pt_1]
lemma so_e {a b} (ha : 0 < a) (hb : 0 < b) (s t i j) : ip (Sy s (N a (pt (2*i)))) (Sy t (N b (pt (2*j)))) = if s % 2 = t % 2 then so s (a+b) i j else 0 := by
  simp [ip_M.sy, so, Mo, M_N, N_ip ha hb, pd_e, pt_1, ng_e]
def WG (f : ℕ → ℝ) : H1 := f 0 • N (f 1) !₂[f 2, f 3, f 4]
lemma WG_one (p) : WG (Numerics.one p) = gg p := by simp [WG, Numerics.one, gg, pt]
lemma WG_two (p q) : WG (two p q) = gg p * gg q := by
  simp [WG, two, Numerics.one, gg, N_mul (ps_pos _) (ps_pos _), ng_e, pd_e]; congr 2
  --> ⊢ !₂[ps q / (ps p + ps q) * px p + ps p / (ps p + ps q) * px q, ps q / (ps p + ps q) * py p + ps p / (ps p + ps q) * py q, ps q / (ps p + ps q) * pz p + ps p / (ps p + ps q) * pz q] = mid (ps p) (ps q) (pt p) (pt q)
  ext k; /-> k : Fin 3  ⊢ ….ofLp k = (mid (ps p) (ps q) (pt p) (pt q)).ofLp k -/ fin_cases k <;> simp [mid, pt]
lemma two_p (p q) : 0 < two p q 1 := by have := ps_pos p; have := ps_pos q; simp only [two]; norm_num; /-> this✝ : 0 < ps p;  this : 0 < ps q  ⊢ 0 < ps p * ps q / (ps p + ps q) -/ positivity
lemma dm_e (o x y z a b c) : Numerics.dm o x y z a b c = ‖!₂[x,y,z] - (if o % 2 = 0 then !₂[a,b,c] else mi !₂[a,b,c])‖^2 := by
  rcases Nat.mod_two_eq_zero_or_one o with h | h <;> simp [dd_e, Numerics.dm, pm, Nat.add_mod, h, mi_a]
lemma Mo_WG (o f) : Mo o (WG f) = f 0 • N (f 1) (if o % 2 = 0 then !₂[f 2,f 3,f 4] else mi !₂[f 2,f 3,f 4]) := by
  unfold Mo WG; /-> ⊢ (if o % 2 = 0 then f 0 • N (f 1) !₂[f 2, f 3, f 4] else M (f 0 • N (f 1) !₂[f 2, f 3, f 4])) = … -/ split_ifs <;> simp [M_N]
lemma bil2 (B : H1 →ₗ[ℝ] H1 →ₗ[ℝ] ℝ) (s t : Finset ℕ) (a b : ℕ → ℝ) (u v : ℕ → H1) :
    B (∑ i ∈ s, a i • u i) (∑ j ∈ t, b j • v j) = ∑ i ∈ s, ∑ j ∈ t, a i * (b j * B (u i) (v j)) := by
  rw [map_sum B, LinearMap.sum_apply]; simp; scongr; /-> x✝³ : ℕ;  x✝² : x✝³ ∈ s;  x✝¹ : ℕ;  x✝ : x✝¹ ∈ t  ⊢ b x✝¹ * (a x✝³ * (B (u x✝³)) (v x✝¹)) = a x✝³ * (b x✝¹ * (B (u x✝³)) (v x✝¹)) -/ ring
def χ (p : ℕ) := Sy p (gg (2*(nG+p/2)))
def φ (a : ℕ) : H1 := ∑ i ∈ range (nz a), C a i • Sy a (gg (2*(nG+i)))
lemma par_φ (a) : Par a (φ a) := Par.sum (fun _ => par_Sy _ _) _ _
lemma S_e (a b) : ip (φ a) (φ b) = S a b := by
  simp only [φ, bil2, gg, so_e (ps_pos _) (ps_pos _), S, S0, so, pm, Nat.mod_mod]
def uk (x y : Space) := u0 + ∑ k ∈ range nu, uc k * N (us k) 0 (y-x)
lemma us_pos (k) : 0 < us k := Real.exp_pos _
lemma pb_uk {E} [NormedAddCommGroup E] (a b : E → Space) (ha : Continuous a) (hb : Continuous b) : PB fun x => uk (a x) (b x) := by unfold uk; /-> ⊢ PB fun x => u0 + ∑ k ∈ range nu, uc k * H.fn (N (us k) 0) (b x - a x) -/ dec
lemma uk_e (x y) : uk x y = u0 + rf 2 (‖x-y‖^2) := by simp [uk, rf, rn, rc, rs, N_a (us_pos _), ng_e, norm_sub_rev]
def BU : H1 →ₗ[ℝ] H1 →ₗ[ℝ] ℝ := LinearMap.compr₂ (LinearMap.mk₂ ℝ (fun f g : H1 => H.mk _ ((f.dec.prod g.dec).mul (pb_uk _ _ continuous_fst continuous_snd)))
  (by intros; ext; simp; ring) (by intros; ext; simp; ring) (by intros; ext; simp; ring) (by intros; ext; simp; ring)) II
lemma BU_a (f g) : BU f g = ∫ y, ∫ z, f y * g z * uk y z := by
  rw [BU, LinearMap.compr₂_apply, II_a, Measure.volume_eq_prod, integral_prod _ (H.dec _).int]; /-> ⊢ ∫ (x : Space) (y : Space), (((LinearMap.mk₂ ℝ (fun f g => H.mk (fun x => H.fn f x.1 * H.fn g x.2 * uk x.1 x.2) ⋯) BU._proof_5 BU._proof_7 BU._proof_9 BU._proof_11) f) g).fn (x, y) = … -/ simp
attribute [irreducible] BU
lemma BU_c (f g) : BU f g = BU g f := by
  rw [BU_a, BU_a, integral_integral_swap]
  --> ⊢ ∫ (y : Space) (x : Space), H.fn f x * H.fn g y * uk x y = ∫ (y : Space) (z : Space), H.fn g y * H.fn f z * uk y z
  · exact icongr fun _ => icongr fun _ => by rw [uk_e, uk_e, norm_sub_rev]; /-> x✝¹ x✝ : Space  ⊢ H.fn f x✝ * H.fn g x✝¹ * (u0 + rf 2 (‖x✝¹ - x✝‖ ^ 2)) = H.fn g x✝¹ * H.fn f x✝ * (u0 + rf 2 (‖x✝¹ - x✝‖ ^ 2)) -/ ring
  --> ⊢ Integrable (uncurry fun y z => H.fn f y * H.fn g z * uk y z) (volume.prod volume)
  · exact ((f.dec.prod g.dec).mul (pb_uk _ _ continuous_fst continuous_snd)).int
lemma BU_M : Inv BU := fun f g => by
  --> ⊢ (BU (M f)) g = (BU f) (M g)
  rw [BU_a, BU_a, ← int_mi]; refine icongr fun x => ?_
  --> x : Space
  --> ⊢ ∫ (z : Space), H.fn (M f) (mi x) * H.fn g z * uk (mi x) z = ∫ (z : Space), H.fn f x * H.fn (M g) z * uk x z
  rw [← int_mi]; /-> ⊢ ∫ (x_1 : Space), H.fn (M f) (mi x) * H.fn g (mi x_1) * uk (mi x) (mi x_1) = … -/ simp [uk_e, mi_n]
lemma BU_N {s t} (a : 0 < s) (b : 0 < t) (c d) : BU (N s c) (N t d) = uu (s+t) (npi * ‖c-d‖^2) := by
  have k {t} (b : 0 < t) (d) (w : ℕ → ℝ) (p : ∀ k, 0 < w k) (y) : ∫ z, N t d z * (u0 + ∑ k ∈ range nu, uc k * N (w k) y z) = u0 + ∑ k ∈ range nu, uc k * N (t + w k) d y := by
    simp only [mul_add, mul_sum, mul_left_comm _ (uc _)]; ilin
    --> ⊢ (∫ (a : Space), H.fn (N t d) a) * u0 + ∑ x ∈ range nu, uc x * ∫ (a : Space), H.fn (N t d) a * H.fn (N (w x) y) a = …
    simp [← ip_a, N_ip b (p _), N_int b, N_a (add_pos b (p _)), norm_sub_rev]
  have e (k y z) : N (us k) 0 (z-y) = N (us k) y z := by simp [N_a (us_pos _)]
  have p (k) := add_pos b (us_pos k)
  --> p : ∀ (k : ℕ), 0 < t + us k
  simp only [BU_a, mul_assoc, integral_const_mul, uk, e, k b _ _ us_pos]; rw [k a _ _ p]
  --> ⊢ u0 + ∑ k ∈ range nu, uc k * H.fn (N (s + (t + us k)) c) d = uu (s + t) (npi * ‖c - d‖ ^ 2)
  simp only [N_a (add_pos a (p _)), uu, add_assoc, norm_sub_rev d]; /-> ⊢ u0 + ∑ x ∈ range nu, uc x * ng (s + (t + us x)) (‖c - d‖ ^ 2) = u0 + ∑ x ∈ range nu, uc x * gs (s + (t + us x)) (npi * ‖c - d‖ ^ 2) -/ rfl
lemma uf_e (u v e) : uf (tr (u/2) (v/2)) (rho u 1 + rho v 1) e = uu (rho u 1 + rho v 1) e := by
  have a (u) : rho (2*(u/2)) 1 = rho u 1 := by rcases Nat.mod_two_eq_zero_or_one u with h | h <;> simp [rho, two, h, ps_1]
  unfold uf uu; rw [add_right_inj]; scongr
  --> x✝ : x✝¹ ∈ range nu
  --> ⊢ pf (tr (u / 2) (v / 2)) x✝¹ * Real.exp (e / (rho u 1 + rho v 1 + us x✝¹)) = uc x✝¹ * gs (rho u 1 + rho v 1 + us x✝¹) e
  rcases tr_cases (u/2) (v/2) with h | h <;> simp only [pf, h.1, h.2, a, gs, add_comm (rho v 1) (rho u 1)] <;> ring
lemma EQ_e (s u v) : EQ s u v = BU (Sy s (WG (rho u))) (Sy s (WG (rho v))) := by
  have p (u) : 0 < rho u 1 := two_p _ _
  have a (w o) : EP w o = 2 * BU (WG (rho (ti w))) (Mo o (WG (rho (tj w)))) := by
    rw [Mo_WG]; simp only [WG, EP, uf_e, map_smul, LinearMap.smul_apply, BU_N (p _) (p _), dm_e, smul_eq_mul]; ring
  have b : EQ s u v = BU (Sy s (WG (rho (ti (tr u v))))) (Sy s (WG (rho (tj (tr u v))))) := by
    simp only [EQ, a, BU_M.same, pm_e]; /-> ⊢ 2 * (BU (WG (rho (ti (tr u v))))) (Mo 0 (WG (rho (tj (tr u v))))) + sg s * (2 * (BU (WG (rho (ti (tr u v))))) (Mo 1 (WG (rho (tj (tr u v)))))) = 2 * ((BU (WG (rho (ti (tr u v))))) (Mo 0 (WG (rho (tj (tr u v))))) + sg s * (BU (WG (rho (ti (tr u v))))) (Mo 1 (WG (rho (tj (tr u v)))))) -/ ring
  rcases tr_cases u v with h | h <;> rw [b, h.1, h.2]; /-> h : ti (tr u v) = v ∧ tj (tr u v) = u  ⊢ (BU ((Sy s) (WG (rho v)))) ((Sy s) (WG (rho u))) = (BU ((Sy s) (WG (rho u)))) ((Sy s) (WG (rho v))) -/ exact BU_c _ _
def SS (f : ℕ → H1) (u : ℕ) := f (ti u) * f (tj u)
lemma SS_tr (f i j) : SS f (tr i j) = f i * f j := by
  rcases tr_cases i j with h | h <;> rw [SS, h.1, h.2]; /-> h : ti (tr i j) = j ∧ tj (tr i j) = i  ⊢ f j * f i = f i * f j -/ exact mul_comm _ _
lemma SS_e (u) : SS χ u = Sy (par u) (WG (rho (pid u))) + sg (tj u) • Sy (par u) (WG (rho (pid u + 1))) := by
  have h : ti (tr (ti u/2) (tj u/2)) = ti u/2 ∧ tj (tr (ti u/2) (tj u/2)) = tj u/2 := by
    have := tr_cases (ti u/2) (tj u/2); have := ti_tr (ti u/2) (tj u/2); have := tj_le u; /-> this✝¹ : ti (tr (ti u / 2) (tj u / 2)) = ti u / 2 ∧ tj (tr (ti u / 2) (tj u / 2)) = tj u / 2 ∨ ti (tr (ti u / 2) (tj u / 2)) = tj u / 2 ∧ tj (tr (ti u / 2) (tj u / 2)) = ti u / 2;  this✝ : ti (tr (ti u / 2) (tj u / 2)) = max (ti u / 2) (tj u / 2);  this : tj u ≤ ti u -/ omega
  unfold rho; rw [SS, χ, χ, (par_Sy _ _).Sy, Sy_a (tj u), Sy_cg (t := par u) (by simp [par]), WG_two, WG_two]
  --> ⊢ (Sy (par u)) (gg (2 * (nG + ti u / 2)) * (gg (2 * (nG + tj u / 2)) + sg (tj u) • M (gg (2 * (nG + tj u / 2))))) = (Sy (par u)) (gg (2 * (nG + ti (pid u / 2))) * gg (2 * (nG + tj (pid u / 2)) + pid u % 2)) + sg (tj u) • (Sy (par u)) (gg (2 * (nG + ti ((pid u + 1) / 2))) * gg (2 * (nG + tj ((pid u + 1) / 2)) + (pid u + 1) % 2))
  simp [pid, odd2, h, gg_1, mul_add (gg _), mul_smul_comm]
lemma BU_z {f g : ℕ → H1} (a : ∀ i, Par i (f i)) (b : ∀ i, Par i (g i)) {u v} (h : par u ≠ par v) : 0 = BU (SS f u) (SS g v) :=
  (BU_M.zero ((a _).mul (a _)) ((b _).mul (b _)) h).symm
lemma par_χ (a) : Par a (χ a) := par_Sy _ _
lemma T0_e (u v) : T0 u v = BU (SS χ u) (SS χ v) := by
  unfold T0; split_ifs with h
  --> h : par u = par v
  --> ⊢ pm (tj u) (ER (par u) (pid u) v) (ER (par u) (pid u + 1) v) = (BU (SS χ u)) (SS χ v)
  · simp [ER, EQ_e, SS_e, pm_e, h]
  --> h : ¬par u = par v  ⊢ 0 = (BU (SS χ u)) (SS χ v)
  · exact BU_z par_χ par_χ h
lemma transf (L : H1 →ₗ[ℝ] ℝ) (v) : ∑ j ∈ range (nz (tj v)), C (tj v) j * (if j < nz (ti v) then ∑ i ∈ range (nz (ti v)),
    C (ti v) i * L (SS χ (tr (2*i + ti v % 2) (2*j + (par v + ti v) % 2))) else 0) = L (SS φ v) := by
  have e (i a) : χ (2*i + a % 2) = Sy a (gg (2*(nG+i))) := by rw [χ, Sy_cg (t := a) (by omega), show (2*i+a%2)/2 = i by omega]
  have := tj_le v
  --> this : tj v ≤ ti v
  simp only [SS_tr, show (par v + ti v) % 2 = tj v % 2 by unfold par; omega, e]
  --> ⊢ (∑ x ∈ range (nz (tj v)), C (tj v) x * if x < nz (ti v) then ∑ x_1 ∈ range (nz (ti v)), C (ti v) x_1 * L ((Sy (ti v)) (gg (2 * (nG + x_1))) * (Sy (tj v)) (gg (2 * (nG + x)))) else 0) = L (SS φ v)
  rw [SS, φ.eq_1 (tj v), mul_sum, map_sum]; refine sum_congr rfl fun j hj => ?_
  --> j : ℕ;  hj : j ∈ range (nz (tj v))
  --> ⊢ (C (tj v) j * if j < nz (ti v) then ∑ x ∈ range (nz (ti v)), C (ti v) x * L ((Sy (ti v)) (gg (2 * (nG + x))) * (Sy (tj v)) (gg (2 * (nG + j)))) else 0) = L (φ (ti v) * C (tj v) j • (Sy (tj v)) (gg (2 * (nG + j))))
  rw [if_pos (by rw [mem_range] at hj; unfold nz at *; omega), mul_smul_comm, map_smul]; /-> ⊢ C (tj v) j * … = C (tj v) j • L (φ (ti v) * (Sy (tj v)) (gg (2 * (nG + j)))) -/ simp [φ, sum_mul, smul_mul_assoc]
lemma T2_e (u v) : T2 u v = BU (SS φ v) (SS χ u) := by
  rw [BU_c]; simp only [T2]; split_ifs with h
  --> h : par u = par v  ⊢ ∑ j ∈ range (nz (tj v)), C (tj v) j * T1 u (ti v) j = (BU (SS χ u)) (SS φ v)
  · simp only [T1, T0_e, h]; /-> ⊢ (∑ x ∈ range (nz (tj v)), C (tj v) x * if x < nz (ti v) then ∑ x_1 ∈ range (nz (ti v)), C (ti v) x_1 * (BU (SS χ u)) (SS χ (tr (2 * x_1 + ti v % 2) (2 * x + (par v + ti v) % 2))) else 0) = (BU (SS χ u)) (SS φ v) -/ exact transf _ v
  --> h : ¬par u = par v  ⊢ 0 = (BU (SS χ u)) (SS φ v)
  · exact BU_z par_χ par_φ h
lemma T4_e (u v) : T4 (tr u v) = BU (SS φ u) (SS φ v) := by
  have b (w) : T4 w = BU (SS φ (ti w)) (SS φ (tj w)) := by
    simp only [T4]; split_ifs with h
    --> h : par (ti w) = par (tj w)
    --> ⊢ ∑ j ∈ range (nz (tj (tj w))), C (tj (tj w)) j * T3 (ti w) (ti (tj w)) j = (BU (SS φ (ti w))) (SS φ (tj w))
    · simp only [T3, T2_e, h, le_ti.2 ((ti_spec _).1.trans (tj_le w)), and_true]; /-> ⊢ (∑ x ∈ range (nz (tj (tj w))), C (tj (tj w)) x * if x < nz (ti (tj w)) then ∑ x_1 ∈ range (nz (ti (tj w))), C (ti (tj w)) x_1 * (BU (SS φ (ti w))) (SS χ (tr (2 * x_1 + ti (tj w) % 2) (2 * x + (par (tj w) + ti (tj w)) % 2))) else 0) = (BU (SS φ (ti w))) (SS φ (tj w)) -/ exact transf _ _
    --> h : ¬par (ti w) = par (tj w)  ⊢ 0 = (BU (SS φ (ti w))) (SS φ (tj w))
    · exact BU_z par_φ par_φ h
  rcases tr_cases u v with h | h <;> rw [b, h.1, h.2]; /-> h : ti (tr u v) = v ∧ tj (tr u v) = u  ⊢ (BU (SS φ v)) (SS φ u) = (BU (SS φ u)) (SS φ v) -/ exact BU_c _ _
lemma U_e : U = fun k l => ∫ y, ∫ z, (φ (k/r) * φ (l/r)) y * (φ (k%r) * φ (l%r)) z * uk y z := by
  funext k l; /-> k l : ℕ  ⊢ U k l = ∫ (y : Space) (z : Space), H.fn (φ (k / r) * φ (l / r)) y * H.fn (φ (k % r) * φ (l % r)) z * uk y z -/ simp only [U, T4_e, SS_tr, BU_a]
end HP
end

noncomputable section
namespace HP
open MeasureTheory Finset Function Numerics
set_option maxHeartbeats 600000
set_option autoImplicit false
lemma exp_tan (a b : ℝ) : Real.exp a * (1+(b-a)) ≤ Real.exp b := by
  grw [add_comm, Real.add_one_le_exp]; simp [← Real.exp_add]
lemma ng_tan {s} (h : 0 < s) (d e) : ng s d * (1+npi*(e-d)/s) ≤ ng s e := by
  unfold ng npi; grw [← exp_tan (-Real.pi*d/s) (-Real.pi*e/s)]; /-> ⊢ Real.exp (-Real.pi * d / s) / (s * √s) * (1 + -Real.pi * (e - d) / s) ≤ Real.exp (-Real.pi * d / s) * (1 + (-Real.pi * e / s - -Real.pi * d / s)) / (s * √s) -/ exact le_of_eq (by ring)
lemma ng_anti {s d e} (h : 0 < s) (l : d ≤ e) : ng s e ≤ ng s d := by simp only [ng, neg_mul]; /-> ⊢ Real.exp (-(Real.pi * e) / s) / (s * √s) ≤ Real.exp (-(Real.pi * d) / s) / (s * √s) -/ gcongr
lemma rs_pos (w k) : 0 < rs w k := by unfold rs ps us ks; /-> ⊢ 0 < if w = 0 then Real.exp (ls (2 * k / 2)) else if w = 1 then Real.exp (ls (2 * (nO + k) / 2)) else if w = 2 then Real.exp (lu k) else Real.exp (lk k) + Real.exp (lk k) -/ split_ifs <;> positivity
lemma ex_p {a b x : ℝ} (h : a ≤ x) (k : x ≤ b) : ∃ p, 0 ≤ p ∧ 0 ≤ 1-p ∧ x = (1-p)*a + p*b := by
  obtain ⟨q, p, hq, hp, e, f⟩ := Icc_subset_segment (𝕜 := ℝ) ⟨h, k⟩
  --> q p : ℝ;  hq : 0 ≤ q;  hp : 0 ≤ p;  e : q + p = 1;  f : q • a + p • b = x
  obtain rfl := eq_sub_of_add_eq e
  --> hq : 0 ≤ 1 - p;  e : 1 - p + p = 1;  f : (1 - p) • a + p • b = x
  exact ⟨p, hp, hq, f.symm⟩
lemma rf_cell {p : ℝ} (hp : 0 ≤ p) (hq : 0 ≤ 1-p) (w d e) : (1-p) * rf w d + p * rg w d e ≤ rf w ((1-p)*d+p*e) := by
  simp only [rf, rg, mul_sum, ← sum_add_distrib, term, ng_e]; refine sum_le_sum fun k _ => ?_
  --> k : ℕ;  x✝ : k ∈ range (rn w)
  --> ⊢ ((1 - p) * (rc w k * ng (rs w k) d) + p * if rc w k < 0 then rc w k * ng (rs w k) e else rc w k * (ng (rs w k) d * (1 + npi * (e - d) / rs w k))) ≤ rc w k * ng (rs w k) ((1 - p) * d + p * e)
  have t := ng_tan (rs_pos w k)
  --> t : ∀ (d e : ℝ), ng (rs w k) d * (1 + npi * (e - d) / rs w k) ≤ ng (rs w k) e
  split_ifs with h
  --> h : rc w k < 0
  --> ⊢ (1 - p) * (rc w k * ng (rs w k) d) + p * (rc w k * ng (rs w k) e) ≤ rc w k * ng (rs w k) ((1 - p) * d + p * e)
  · linear_combination mul_le_mul_of_nonpos_left (add_le_add (mul_le_mul_of_nonneg_left (t ((1-p)*d+p*e) d) hq) (mul_le_mul_of_nonneg_left (t ((1-p)*d+p*e) e) hp)) h.le
  --> h : ¬rc w k < 0  ⊢ (1 - p) * (rc w k * ng (rs w k) d) + p * (rc w k * …) ≤ …
  · linear_combination mul_le_mul_of_nonneg_left (t d ((1-p)*d+p*e)) (not_lt.1 h)
lemma rf_tail {d e} (l : d ≤ e) (w) : rt w d ≤ rf w e := sum_le_sum fun k _ =>
  (mul_le_mul_of_nonpos_left (ng_anti (rs_pos w k) l) (min_le_right _ _)).trans (mul_le_mul_of_nonneg_right (min_le_left _ _) (ng_pos (rs_pos w k) _).le)
lemma grid (g : ℕ → ℝ) {x} (h : g 0 ≤ x) (n) : g n ≤ x ∨ ∃ i < n, g i ≤ x ∧ x ≤ g (i+1) := by
  induction n with
  | zero => exact .inl h
  | succ n ih =>
    rcases ih with a | ⟨i, a, b⟩
    · exact (le_total _ _).imp id fun b => ⟨n, by omega, a, b⟩
    · exact .inr ⟨i, by omega, b⟩
lemma sq_e (x) : Numerics.sq x = x^2 := (pow_two x).symm
lemma nuc_le (F : Facts) (w) (hw : w < 2) {x : ℝ} (hx : 0 < x) : 1/x ≤ cinf w + rf w (x^2) + eps * (x^2)⁻¹ := by
  have ep := F.1
  --> ep : 0 < eps
  obtain ⟨a, b, c, d⟩ := F.2.1 w hw
  --> a : 0 ≤ cinf w;  b : ∀ k < rn w, 0 ≤ rc w k;  c : 1 / Numerics.g1 n1 ≤ cinf w
  --> d : ∀ i < n1, 1 / Numerics.g1 i ≤ eps / Numerics.sq (Numerics.g1 (i + 1)) + cinf w + rf w (Numerics.sq (Numerics.g1 i)) ∧ 1 / Numerics.g1 (i + 1) ≤ eps / Numerics.sq (Numerics.g1 (i + 1)) + cinf w + rg w (Numerics.sq (Numerics.g1 i)) (Numerics.sq (Numerics.g1 (i + 1)))
  have p : 0 ≤ rf w (x^2) := sum_nonneg fun k hk => mul_nonneg (b k (mem_range.1 hk)) (ng_pos (rs_pos _ _) _).le
  have gp (i) : 0 < Numerics.g1 i := by unfold Numerics.g1; /-> ⊢ 0 < eps * Real.exp (↑i * st1) -/ positivity
  have : 0 ≤ eps * (x^2)⁻¹ := by positivity
  rcases le_total x eps with l | l
  --> l : x ≤ eps
  · grw [← l]; rw [show x*(x^2)⁻¹ = 1/x by field_simp]; /-> ⊢ 1 / x ≤ cinf w + rf w (x ^ 2) + 1 / x -/ linarith
  --> l : eps ≤ x
  rcases grid Numerics.g1 (x := x) (by simpa [Numerics.g1]) n1 with l | ⟨i, hi, l, u⟩
  --> l : Numerics.g1 n1 ≤ x
  · linarith [one_div_le_one_div_of_le (gp _) l]
  --> i : ℕ;  hi : i < n1;  l : Numerics.g1 i ≤ x;  u : x ≤ Numerics.g1 (i + 1)
  obtain ⟨p, hp, hq, e⟩ := ex_p (pow_le_pow_left₀ (gp _).le l 2) (pow_le_pow_left₀ hx.le u 2)
  --> p : ℝ;  hp : 0 ≤ p;  hq : 0 ≤ 1 - p
  --> e : x ^ 2 = (1 - p) * Numerics.g1 i ^ 2 + p * Numerics.g1 (i + 1) ^ 2
  have t {y : ℝ} (hy : 0 < y) : 1/x + (x^2-y^2)/(2*x^3) ≤ 1/y := by
    have : 1/y = 1/x + (x^2-y^2)/(2*x^3) + (x-y)^2*(2*x+y)/(2*x^3*y) := by field_simp; /-> ⊢ x ^ 3 * 2 = y * (x ^ 2 * 2 + (x ^ 2 - y ^ 2)) + (x - y) ^ 2 * (x * 2 + y) -/ ring
    rw [this]; /-> ⊢ … ≤ 1 / x + (x ^ 2 - y ^ 2) / (2 * x ^ 3) + (x - y) ^ 2 * (2 * x + y) / (2 * x ^ 3 * y) -/ exact le_add_of_nonneg_right (by positivity)
  have : eps / Numerics.g1 (i+1)^2 ≤ eps / x^2 := by gcongr
  have d := d i hi; simp only [sq_e] at d
  --> d : 1 / Numerics.g1 i ≤ eps / Numerics.g1 (i + 1) ^ 2 + cinf w + rf w (Numerics.g1 i ^ 2) ∧ 1 / Numerics.g1 (i + 1) ≤ eps / Numerics.g1 (i + 1) ^ 2 + cinf w + rg w (Numerics.g1 i ^ 2) (Numerics.g1 (i + 1) ^ 2)
  have c := rf_cell hp hq w (Numerics.g1 i^2) (Numerics.g1 (i+1)^2); rw [← e] at c
  --> c : (1 - p) * rf w (Numerics.g1 i ^ 2) + p * rg w (Numerics.g1 i ^ 2) (Numerics.g1 (i + 1) ^ 2) ≤ rf w (x ^ 2)
  linear_combination c + this + mul_le_mul_of_nonneg_left ((t (gp _)).trans d.1) hq + mul_le_mul_of_nonneg_left ((t (gp _)).trans d.2) hp - e/(2*x^3)
lemma ee_le (F : Facts) {x : ℝ} (hx : 0 < x) : 0 < u0 + rf 2 (x^2) ∧ 1 ≤ (u0 + rf 2 (x^2)) * (1/x + Del + rf 3 (x^2)) := by
  have k {a b c d} (h : 0 < both a b) (l : a ≤ c) (m : b ≤ d) : 0 < c ∧ 1 ≤ c*d := by
    obtain ⟨p, q⟩ := lt_min_iff.1 h
    --> p : 0 < a;  q : 0 < a * b - 1
    have : 0 < b := by nlinarith
    constructor <;> nlinarith
  have m0 (i) (l : g2 i ≤ x) : Numerics.sq (g2 i) ≤ x^2 := by rw [sq_e]; /-> ⊢ g2 i ^ 2 ≤ x ^ 2 -/ exact pow_le_pow_left₀ (abs_nonneg _) l 2
  rcases grid g2 (x := x) (by simpa [g2] using hx.le) n2 with l | ⟨i, hi, l, u⟩
  --> l : g2 n2 ≤ x
  · refine k F.2.2.1 ?_ ?_ <;> linarith [rf_tail (m0 _ l) 2, rf_tail (m0 _ l) 3, one_div_pos.2 hx]
  --> i : ℕ;  hi : i < n2;  l : g2 i ≤ x;  u : x ≤ g2 (i + 1)
  obtain ⟨p, hp, hq, e⟩ := ex_p (m0 _ l) (pow_le_pow_left₀ hx.le u 2)
  --> p : ℝ;  hp : 0 ≤ p;  hq : 0 ≤ 1 - p;  e : x ^ 2 = (1 - p) * Numerics.sq (g2 i) + p * g2 (i + 1) ^ 2
  have c (w) : rlo w (Numerics.sq (g2 i)) (Numerics.sq (g2 (i+1))) ≤ rf w (x^2) := by
    rw [e, sq_e (g2 (i+1))]; /-> ⊢ rlo w (Numerics.sq (g2 i)) (g2 (i + 1) ^ 2) ≤ rf w ((1 - p) * Numerics.sq (g2 i) + p * g2 (i + 1) ^ 2) -/ exact (Convex.min_le_combo _ _ hq hp (by ring)).trans (rf_cell hp hq _ _ _)
  refine k (F.2.2.2.1 i hi) (by linarith [c 2]) ?_
  --> ⊢ wlo (Numerics.sq (g2 i)) (g2 (i + 1)) ≤ 1 / x + Del + rf 3 (x ^ 2)
  have hy := hx.trans_le u
  --> hy : 0 < g2 (i + 1)
  clear c l m0 k
  generalize g2 (i+1) = y at *; generalize Numerics.sq (g2 i) = d at *
  --> y : ℝ;  u : x ≤ y;  hy : 0 < y;  d : ℝ;  e : x ^ 2 = (1 - p) * d + p * y ^ 2
  --> ⊢ wlo d y ≤ 1 / x + Del + rf 3 (x ^ 2)
  have t : 1/x = 1/y + (y^2-x^2)/(2*y^3) + (y-x)^2*(2*y+x)/(2*y^3*x) := by field_simp; /-> ⊢ y ^ 3 * 2 = x * (y ^ 2 * 2 + (y ^ 2 - x ^ 2)) + (y - x) ^ 2 * (y * 2 + x) -/ ring
  have t0 : 0 ≤ (y-x)^2*(2*y+x)/(2*y^3*x) := by positivity
  have c := rf_cell hp hq 3 d (y^2); rw [← e] at c
  --> c : (1 - p) * rf 3 d + p * rg 3 d (y ^ 2) ≤ rf 3 (x ^ 2)
  have b := Convex.min_le_combo (rf 3 d + (y^2-d)/(2*y^3)) (rg 3 d (y^2)) hq hp (by ring)
  --> b : min (rf 3 d + (y ^ 2 - d) / (2 * y ^ 3)) (rg 3 d (y ^ 2)) ≤ (1 - p) • (rf 3 d + (y ^ 2 - d) / (2 * y ^ 3)) + p • rg 3 d (y ^ 2)
  simp only [smul_eq_mul] at b; unfold wlo
  --> b : … ≤ (1 - p) * … + p * rg 3 d (y ^ 2)
  --> ⊢ 1 / y + Del + min (rf 3 d + (y ^ 2 - d) / (2 * y ^ 3)) (rg 3 d (y ^ 2)) ≤ 1 / x + Del + rf 3 (x ^ 2)
  linear_combination b + c + t0 - t + e/(2*y^3)

def gt (w p : ℕ) (x y z : ℝ) := pc w p * Real.exp (-pa p * dd (x - px p) (y - py p) (z - pz p))
lemma pa_pos (p) : 0 < pa p := div_pos Real.pi_pos (ps_pos p)
lemma gt_lo {w p x y z d} (h : d ≤ dd (x - px p) (y - py p) (z - pz p)) : min (pc w p) 0 * Real.exp (-pa p * d) ≤ gt w p x y z :=
  (mul_le_mul_of_nonpos_left (Real.exp_le_exp.2 (by nlinarith [pa_pos p])) (min_le_right _ _)).trans (mul_le_mul_of_nonneg_right (min_le_left _ _) (Real.exp_pos _).le)
lemma gt_far {w p x y z} (h : far w p ≤ |y - py p| ∨ far w p ≤ |x - px p| ∨ far w p ≤ |z - pz p|) : tail w p ≤ gt w p x y z := by
  refine gt_lo ?_; unfold dd Numerics.sq
  --> ⊢ far w p * far w p ≤ (x - px p) * (x - px p) + (y - py p) * (y - py p) + (z - pz p) * (z - pz p)
  have p0 : 0 ≤ far w p := Real.sqrt_nonneg _
  rcases h with h | h | h <;> have := mul_self_le_mul_self p0 h <;> rw [abs_mul_abs_self] at this <;>
    linarith [mul_self_nonneg (x - px p), mul_self_nonneg (y - py p), mul_self_nonneg (z - pz p)]
def av (p : ℝ) (f : ℝ → ℝ) := p * f 1 + (1-p) * f (-1)
def av3 (p q s : ℝ) (f : ℝ → ℝ → ℝ → ℝ) := av p fun a => av q fun b => av s fun c => f a b c
lemma near_le {p q s : ℝ} (hp : 0 ≤ p ∧ 0 ≤ 1-p) (hq : 0 ≤ q ∧ 0 ≤ 1-q) (hs : 0 ≤ s ∧ 0 ≤ 1-s) {A} (hA : 0 < A) (w x y z t) :
    av3 p q s (fun a b c => near w A (dd x y z) (a*x+b*y+c*z) t) ≤ w * Real.exp (-A * dd (x+(2*p-1)*t) (y+(2*q-1)*t) (z+(2*s-1)*t)) := by
  unfold near; split_ifs with h
  --> h : w < 0
  --> ⊢ (av3 p q s fun a b c => w * Real.exp (-A * (dd x y z + 2 * t * (a * x + b * y + c * z)))) ≤ …
  · have k {p : ℝ} (hp : 0 ≤ p ∧ 0 ≤ 1-p) (x : ℝ) : Real.exp (-A*(x+(2*p-1)*t)^2) ≤ av p fun a => Real.exp (-A*(x*x+2*t*a*x)) := by
      refine le_trans (Real.exp_le_exp.2 ?_) (convexOn_exp.2 trivial trivial hp.1 hp.2 (by ring))
      --> ⊢ -A * (x + (2 * p - 1) * t) ^ 2 ≤ p • (-A * (x * x + 2 * t * 1 * x)) + (1 - p) • (-A * (x * x + 2 * t * -1 * x))
      simp only [smul_eq_mul]; /-> ⊢ -A * (x + (2 * p - 1) * t) ^ 2 ≤ p * (-A * (x * x + 2 * t * 1 * x)) + (1 - p) * (-A * (x * x + 2 * t * -1 * x)) -/ linear_combination A * sq_nonneg ((2*p-1)*t)
    have e (a b c : ℝ) : -A*(dd x y z+2*t*(a*x+b*y+c*z)) = -A*(x*x+2*t*a*x) + -A*(y*y+2*t*b*y) + -A*(z*z+2*t*c*z) := by unfold dd; /-> ⊢ -A * (x * x + y * y + z * z + 2 * t * (a * x + b * y + c * z)) = … -/ ring
    have e' (x y z) : -A*dd x y z = -A*x^2 + -A*y^2 + -A*z^2 := by unfold dd; /-> ⊢ -A * (x * x + y * y + z * z) = -A * x ^ 2 + -A * y ^ 2 + -A * z ^ 2 -/ ring
    have := mul_le_mul_of_nonpos_left (mul_le_mul (k hp x) (mul_le_mul (k hq y) (k hs z) (by positivity) ((Real.exp_pos _).le.trans (k hq y))) (by positivity) ((Real.exp_pos _).le.trans (k hp x))) h.le
    --> this : w * ((av p fun a => Real.exp (-A * (x * x + 2 * t * a * x))) * ((av q fun a => Real.exp (-A * (y * y + 2 * t * a * y))) * av s fun a => Real.exp (-A * (z * z + 2 * t * a * z)))) ≤ w * (Real.exp (-A * (x + (2 * p - 1) * t) ^ 2) * (Real.exp (-A * (y + (2 * q - 1) * t) ^ 2) * Real.exp (-A * (z + (2 * s - 1) * t) ^ 2)))
    simp only [e, e', Real.exp_add, av3, av] at this ⊢; /-> this : w * ((p * Real.exp (-A * (x * x + 2 * t * 1 * x)) + (1 - p) * Real.exp (-A * (x * x + 2 * t * -1 * x))) * ((q * Real.exp (-A * (y * y + 2 * t * 1 * y)) + (1 - q) * Real.exp (-A * (y * y + 2 * t * -1 * y))) * (s * Real.exp (-A * (z * z + 2 * t * 1 * z)) + (1 - s) * Real.exp (-A * (z * z + 2 * t * -1 * z))))) ≤ …  ⊢ (long) -/ linear_combination this
  --> h : ¬w < 0
  --> ⊢ (av3 p q s fun a b c => w * (Real.exp (-A * dd x y z) * (1 - A * t * (2 * (a * x + b * y + c * z) + 3 * t)))) ≤ …
  · refine le_trans ?_ (mul_le_mul_of_nonneg_left (exp_tan (-A*dd x y z) _) (not_lt.1 h))
    --> ⊢ … ≤ w * (Real.exp (-A * dd x y z) * (1 + (-A * … - -A * dd x y z)))
    have := mul_nonneg (not_lt.1 h) (mul_nonneg (by positivity : 0 ≤ Real.exp (-A*dd x y z)*A*t^2) (add_nonneg (add_nonneg (mul_nonneg hp.1 hp.2) (mul_nonneg hq.1 hq.2)) (mul_nonneg hs.1 hs.2)))
    --> this : 0 ≤ w * (Real.exp (-A * dd x y z) * A * t ^ 2 * (p * (1 - p) + q * (1 - q) + s * (1 - s)))
    generalize Real.exp (-A*dd x y z) = g at *
    --> g : ℝ;  this : 0 ≤ w * (g * A * t ^ 2 * (p * (1 - p) + q * (1 - q) + s * (1 - s)))
    --> ⊢ (av3 p q s fun a b c => w * (g * …)) ≤ w * (g * …)
    simp only [av3, av, dd]; linear_combination 4*this
lemma vtx_e (w p a b c : ℕ) (d x y z t : ℝ) : vtx (sn w p) a b c (pc w p * Real.exp (-pa p*d)) (fa1 (sn w p) (pa p*(-2*t)*x)) (fa1 (sn w p) (pa p*(-2*t)*y)) (fa1 (sn w p) (pa p*(-2*t)*z))
    (fa4 (sn w p) (pc w p * Real.exp (-pa p*d)) (fa1 (sn w p) (pa p*(-2*t)*x)) (fa1 (sn w p) (pa p*(-2*t)*y)) (fa1 (sn w p) (pa p*(-2*t)*z)) (pa p) (3*t*t)) = near (pc w p) (pa p) d (sg a*x+sg b*y+sg c*z) t := by
  have k (a g x) : ms a g (Real.exp x) = g * Real.exp (x + sg a * x) := by unfold ms sg; split_ifs; simp [Real.exp_add, mul_assoc]; /-> h✝ : ¬a % 2 = 0  ⊢ g = g * Real.exp (x + -1 * x) -/ simp
  by_cases h : pc w p < 0 <;> simp only [vtx, sn, near, fa1, fa4, h, if_true, if_false, one_ne_zero, k, pm_e]
  --> h : pc w p < 0
  --> ⊢ pc w p * Real.exp (-pa p * d) / (Real.exp (pa p * (-2 * t) * x) * Real.exp (pa p * (-2 * t) * y) * Real.exp (pa p * (-2 * t) * z)) * Real.exp (pa p * (-2 * t) * x + sg a * (pa p * (-2 * t) * x)) * Real.exp (pa p * (-2 * t) * y + sg b * (pa p * (-2 * t) * y)) * Real.exp (pa p * (-2 * t) * z + sg c * (pa p * (-2 * t) * z)) = pc w p * Real.exp (-pa p * (d + 2 * t * (sg a * x + sg b * y + sg c * z)))
  · simp only [mul_div_assoc, mul_assoc (pc w p), ← Real.exp_add, ← Real.exp_sub]; congr 2; /-> ⊢ -pa p * d - (pa p * (-2 * t) * x + pa p * (-2 * t) * y + pa p * (-2 * t) * z) + … + … + … = -pa p * … -/ ring
  --> h : ¬pc w p < 0
  --> ⊢ pc w p * Real.exp (-pa p * d) * (1 - pa p * (3 * t * t) + sg a * (pa p * (-2 * t) * x) + sg b * (pa p * (-2 * t) * y) + sg c * (pa p * (-2 * t) * z)) = pc w p * (Real.exp (-pa p * d) * (1 - pa p * t * (2 * (sg a * x + sg b * y + sg c * z) + 3 * t)))
  · ring
lemma leaf_le {x y z t a b c : ℝ} (w) (h1 : |a-x| ≤ t) (h2 : |b-y| ≤ t) (h3 : |c-z| ≤ t) : leaf w x y z t ≤ p0 w + ∑ p ∈ range (2*nG), gt w p a b c := by
  have k {a x : ℝ} (h : |a-x| ≤ t) : ∃ p : ℝ, (0 ≤ p ∧ 0 ≤ 1-p) ∧ ∀ c, a - c = x-c+(2*p-1)*t := by
    obtain ⟨p, a, b, c⟩ := ex_p (abs_le.1 h).1 (abs_le.1 h).2; /-> h1 : |a✝¹ - x✝| ≤ t;  h2 : |b✝ - y| ≤ t;  h3 : |c✝ - z| ≤ t;  h : |a✝ - x| ≤ t;  p : ℝ;  a : 0 ≤ p;  b : 0 ≤ 1 - p;  c : a✝ - x = (1 - p) * -t + p * t  ⊢ ∃ p, (0 ≤ p ∧ 0 ≤ 1 - p) ∧ ∀ (c : ℝ), a✝ - c = x - c + (2 * p - 1) * t -/ exact ⟨p, ⟨a, b⟩, fun _ => by linarith⟩
  obtain ⟨p, hp, e1⟩ := k h1; obtain ⟨q, hq, e2⟩ := k h2; obtain ⟨s, hs, e3⟩ := k h3
  --> p : ℝ;  hp : 0 ≤ p ∧ 0 ≤ 1 - p;  e1 : ∀ (c : ℝ), a - c = x - c + (2 * p - 1) * t;  q : ℝ
  --> hq : 0 ≤ q ∧ 0 ≤ 1 - q;  e2 : ∀ (c : ℝ), b - c = y - c + (2 * q - 1) * t;  s : ℝ
  --> hs : 0 ≤ s ∧ 0 ≤ 1 - s;  e3 : ∀ (c_1 : ℝ), c - c_1 = z - c_1 + (2 * s - 1) * t
  let T (k a b c) := if kind (far w k + t) x y z t k = 2 then near (pc w k) (pa k) (dd (x-px k) (y-py k) (z-pz k)) (a*(x-px k)+b*(y-py k)+c*(z-pz k)) t else 0
  have mn {p a b : ℝ} {f} (hp : 0 ≤ p ∧ 0 ≤ 1-p) (l : a ≤ f 1) (m : b ≤ f (-1)) : min a b ≤ av p f :=
    (min_le_min l m).trans (Convex.min_le_combo _ _ hp.1 hp.2 (by ring))
  simp +contextual only [leaf, if_true, vtx_e, show sg 0 = 1 from rfl, show sg 1 = -1 from rfl]
  refine (add_le_add le_rfl (?_ : _ ≤ av3 p q s fun a b c => ∑ k ∈ range (2*nG), T k a b c)).trans ?_
  · apply mn hp <;> apply mn hq <;> exact mn hs le_rfl le_rfl
  --> ⊢ ((p0 w + ∑ x_1 ∈ range (2 * nG), if kind (far w x_1 + t) x y z t x_1 = 0 then tail w x_1 else if kind (far w x_1 + t) x y z t x_1 = 1 then min (pc w x_1) 0 * Real.exp (-pa x_1 * dd (gap (x - px x_1) t) (gap (y - py x_1) t) (gap (z - pz x_1) t)) else 0) + av3 p q s fun a b c => ∑ k ∈ range (2 * nG), T k a b c) ≤ …
  rw [show (av3 p q s fun a b c => ∑ k ∈ range (2*nG), T k a b c) = ∑ k ∈ range (2*nG), av3 p q s (T k) by simp only [av3, av, sum_add_distrib, ← mul_sum],
    add_assoc, ← sum_add_distrib]
  --> ⊢ p0 w + ∑ x_1 ∈ range (2 * nG), ((if … then tail w x_1 else …) + av3 p q s (T x_1)) ≤ …
  refine add_le_add le_rfl (sum_le_sum fun k _ => ?_)
  --> k : ℕ;  x✝ : k ∈ range (2 * nG)
  --> ⊢ (if kind (far w k + t) x y z t k = 0 then tail w k else if kind (far w k + t) x y z t k = 1 then min (pc w k) 0 * Real.exp (-pa k * dd (gap (x - px k) t) (gap (y - py k) t) (gap (z - pz k) t)) else 0) + av3 p q s (T k) ≤ gt w k a b c
  have tr {a x : ℝ} (h : |a-x| ≤ t) (c) : |x-c| - t ≤ |a-c| := by linarith [abs_sub_le x a c, abs_sub_comm a x]
  by_cases f : far w k + t < |y-py k| ∨ far w k + t < |x-px k| ∨ far w k + t < |z-pz k|
  --> f : far w k + t < |y - py k| ∨ far w k + t < |x - px k| ∨ far w k + t < |z - pz k|
  · simp [T, kind, f, av3, av]
    --> ⊢ tail w k ≤ gt w k a b c
    refine gt_far (f.imp ?_ (Or.imp ?_ ?_)) <;> intro <;> linarith [tr h1 (px k), tr h2 (py k), tr h3 (pz k)]
  --> f : ¬(far w k + t < |y - py k| ∨ far w k + t < |x - px k| ∨ far w k + t < |z - pz k|)
  by_cases g : 0.3 < pa k*t*t
  --> g : 0.3 < pa k * t * t
  · simp [T, kind, f, g, av3, av, -neg_mul]
    --> ⊢ min (pc w k) 0 * Real.exp (-pa k * dd (gap (x - px k) t) (gap (y - py k) t) (gap (z - pz k) t)) ≤ gt w k a b c
    have u {a x : ℝ} (h : |a-x| ≤ t) (c) : gap (x-c) t * gap (x-c) t ≤ (a-c)*(a-c) := by
      rw [← abs_mul_abs_self (a-c)]; /-> ⊢ gap (x - c) t * gap (x - c) t ≤ |a - c| * |a - c| -/ exact mul_self_le_mul_self (le_max_right _ _) (max_le (tr h c) (abs_nonneg _))
    exact gt_lo (add_le_add_three (u h1 _) (u h2 _) (u h3 _))
  --> g : ¬0.3 < pa k * t * t
  · simp [T, kind, f, g]; rw [gt, e1, e2, e3]; /-> ⊢ (av3 p q s fun a b c => near (pc w k) (pa k) (dd (x - px k) (y - py k) (z - pz k)) (a * (x - px k) + b * (y - py k) + c * (z - pz k)) t) ≤ pc w k * Real.exp (-pa k * dd (x - px k + (2 * p - 1) * t) (y - py k + (2 * q - 1) * t) (z - pz k + (2 * s - 1) * t)) -/ exact near_le hp hq hs (pa_pos k) ..
lemma cover0 (F : Facts) (w) (hw : w < 2) (x : ℕ → ℝ) (hy : 0 ≤ x 1) : 0 ≤ p0 w + ∑ p ∈ range (2*nG), gt w p (x 0) (x 1) (x 2) := by
  obtain ⟨a, b, c, d⟩ := F.2.2.2.2.2.2.2.2.2.1 w hw
  --> a : ∀ p < 2 * nG, far w p + max |px p| (max |py p| |pz p|) < Numerics.box w 0 3
  --> b : 0 ≤ p0 w + ∑ p ∈ range (2 * nG), tail w p;  c : 0 < nodes w;  d : ∀ k < 3, Numerics.box w 0 k = 0
  by_contra ne
  --> ne : ¬0 ≤ p0 w + ∑ p ∈ range (2 * nG), gt w p (x 0) (x 1) (x 2)  ⊢ False
  have k (n) : ∀ i < nodes w, nodes w ≤ i + n → ¬ ∀ k < 3, Numerics.box w i k - Numerics.box w i 3 ≤ x k ∧ x k < Numerics.box w i k + Numerics.box w i 3 := by
    induction n with
    --> ⊢ ∀ i < nodes w, nodes w ≤ i + 0 → …
    | zero => omega
    | succ n ih =>
      --> ih : ∀ i < nodes w, nodes w ≤ i + n → ¬∀ k < 3, Numerics.box w i k - Numerics.box w i 3 ≤ x k ∧ x k < Numerics.box w i k + Numerics.box w i 3
      --> ⊢ ∀ i < nodes w, nodes w ≤ i + (n + 1) → …
      intro i hi l B
      --> i : ℕ;  hi : i < nodes w;  l : nodes w ≤ i + (n + 1)
      --> B : ∀ k < 3, Numerics.box w i k - Numerics.box w i 3 ≤ x k ∧ x k < Numerics.box w i k + Numerics.box w i 3
      --> ⊢ False
      have t := (F.2.2.2.2.2.2.2.2.2.2.1 w hw i hi).2
      --> t : if child w i = 0 then Numerics.box w i 1 + Numerics.box w i 3 ≤ 0 ∨ 0 ≤ leaf w (Numerics.box w i 0) (Numerics.box w i 1) (Numerics.box w i 2) (Numerics.box w i 3) else i < child w i ∧ child w i + 8 ≤ nodes w ∧ ∀ o < 8, Numerics.box w (child w i + o) 3 = Numerics.box w i 3 / 2 ∧ ∀ k < 3, Numerics.box w (child w i + o) k = pm (o / 2 ^ k) (Numerics.box w i k) (Numerics.box w i 3 / 2)
      split_ifs at t
      --> h✝ : child w i = 0
      --> t : Numerics.box w i 1 + Numerics.box w i 3 ≤ 0 ∨ 0 ≤ leaf w (Numerics.box w i 0) (Numerics.box w i 1) (Numerics.box w i 2) (Numerics.box w i 3)
      · have u (k) (h : k < 3) : |x k - Numerics.box w i k| ≤ Numerics.box w i 3 := by have := B k h; rw [abs_le]; /-> this : Numerics.box w i k - Numerics.box w i 3 ≤ x k ∧ x k < Numerics.box w i k + Numerics.box w i 3  ⊢ -Numerics.box w i 3 ≤ x k - Numerics.box w i k ∧ x k - Numerics.box w i k ≤ Numerics.box w i 3 -/ constructor <;> linarith
        rcases t with t | t
        --> t : Numerics.box w i 1 + Numerics.box w i 3 ≤ 0
        · linarith [B 1 (by omega)]
        --> t : 0 ≤ leaf w (Numerics.box w i 0) (Numerics.box w i 1) (Numerics.box w i 2) (Numerics.box w i 3)
        · exact ne (t.trans (leaf_le w (u 0 (by omega)) (u 1 (by omega)) (u 2 (by omega))))
      --> h✝ : ¬child w i = 0
      --> t : i < child w i ∧ child w i + 8 ≤ nodes w ∧ ∀ o < 8, Numerics.box w (child w i + o) 3 = Numerics.box w i 3 / 2 ∧ ∀ k < 3, Numerics.box w (child w i + o) k = pm (o / 2 ^ k) (Numerics.box w i k) (Numerics.box w i 3 / 2)
      obtain ⟨o, ho, e⟩ : ∃ o < 8, ∀ k < 3, (o/2^k%2 = 0 ↔ Numerics.box w i k ≤ x k) := by
        refine ⟨(if Numerics.box w i 0 ≤ x 0 then 0 else 1) + (if Numerics.box w i 1 ≤ x 1 then 0 else 2) + (if Numerics.box w i 2 ≤ x 2 then 0 else 4), by split_ifs <;> omega, fun k hk => ?_⟩
        --> k : ℕ;  hk : k < 3
        --> ⊢ (((if Numerics.box w i 0 ≤ x 0 then 0 else 1) + if Numerics.box w i 1 ≤ x 1 then 0 else 2) + if Numerics.box w i 2 ≤ x 2 then 0 else 4) / 2 ^ k % 2 = 0 ↔ Numerics.box w i k ≤ x k
        interval_cases k <;> split_ifs with a b c b c c c <;> simp only [*] <;> decide
      obtain ⟨t1, t2⟩ := t.2.2 o ho
      --> t1 : Numerics.box w (child w i + o) 3 = Numerics.box w i 3 / 2
      --> t2 : ∀ k < 3, Numerics.box w (child w i + o) k = pm (o / 2 ^ k) (Numerics.box w i k) (Numerics.box w i 3 / 2)
      refine ih (child w i + o) (by omega) (by omega) fun k hk => ?_
      --> k : ℕ;  hk : k < 3
      --> ⊢ Numerics.box w (child w i + o) k - Numerics.box w (child w i + o) 3 ≤ x k ∧ x k < Numerics.box w (child w i + o) k + Numerics.box w (child w i + o) 3
      have := B k hk
      --> this : Numerics.box w i k - Numerics.box w i 3 ≤ x k ∧ x k < Numerics.box w i k + Numerics.box w i 3
      simp only [t1, t2 k hk, pm, e k hk]; /-> ⊢ (if Numerics.box w i k ≤ x k then Numerics.box w i k + Numerics.box w i 3 / 2 else Numerics.box w i k - Numerics.box w i 3 / 2) - Numerics.box w i 3 / 2 ≤ x k ∧ x k < (if Numerics.box w i k ≤ x k then Numerics.box w i k + Numerics.box w i 3 / 2 else Numerics.box w i k - Numerics.box w i 3 / 2) + Numerics.box w i 3 / 2 -/ split_ifs <;> constructor <;> linarith
  refine k (nodes w) 0 c (by omega) fun k hk => ?_
  --> k : ℕ;  hk : k < 3
  --> ⊢ Numerics.box w 0 k - Numerics.box w 0 3 ≤ x k ∧ x k < Numerics.box w 0 k + Numerics.box w 0 3
  suffices |x k| < Numerics.box w 0 3 by rw [d k hk]; rw [abs_lt] at this; /-> this : -Numerics.box w 0 3 < x k ∧ x k < Numerics.box w 0 3  ⊢ 0 - Numerics.box w 0 3 ≤ x k ∧ x k < 0 + Numerics.box w 0 3 -/ constructor <;> linarith
  by_contra! l
  --> l : Numerics.box w 0 3 ≤ |x k|  ⊢ False
  refine ne (b.trans (add_le_add le_rfl (sum_le_sum fun p hp => gt_far ?_)))
  --> p : ℕ;  hp : p ∈ range (2 * nG)
  --> ⊢ far w p ≤ |x 1 - py p| ∨ far w p ≤ |x 0 - px p| ∨ far w p ≤ |x 2 - pz p|
  have := a p (mem_range.1 hp); simp only [← lt_sub_iff_add_lt', max_lt_iff] at this
  --> this : |px p| < Numerics.box w 0 3 - far w p ∧ |py p| < Numerics.box w 0 3 - far w p ∧ |pz p| < Numerics.box w 0 3 - far w p
  interval_cases k
  --> hk : 0 < 3;  l : Numerics.box w 0 3 ≤ |x 0|
  · right; left; /-> ⊢ far w p ≤ |x 0 - px p| -/ linarith [abs_sub_abs_le_abs_sub (x 0) (px p)]
  --> hk : 1 < 3;  l : Numerics.box w 0 3 ≤ |x 1|
  · left; /-> ⊢ far w p ≤ |x 1 - py p| -/ linarith [abs_sub_abs_le_abs_sub (x 1) (py p)]
  --> hk : 2 < 3;  l : Numerics.box w 0 3 ≤ |x 2|
  · right; right; /-> ⊢ far w p ≤ |x 2 - pz p| -/ linarith [abs_sub_abs_le_abs_sub (x 2) (pz p)]
def GS (n : ℕ) (c : ℕ → ℝ) : H1 := ∑ p ∈ range (2*n), c (p/2) • gg p
lemma GS_e (n c) : GS n c = ∑ k ∈ range n, c k • Sy 0 (gg (2*k)) := by simp [GS, sum_two, odd2, Sy_a, gg_1, sg]
lemma par_GS (n c) : Par 0 (GS n c) := GS_e n c ▸ Par.sum (fun _ => par_Sy _ _) _ _
lemma cover (F : Facts) (w) (hw : w < 2) (c : ℕ → ℝ) (e : ∀ p, pc w p = c (p/2) / (ps p * √(ps p))) (u) : 0 ≤ p0 w * ip u u + ip (GS nG c * u) u := by
  have a (x : Space) (h : 0 ≤ x 1) : 0 ≤ p0 w + GS nG c x := by
    refine (cover0 F w hw (fun k => x (Fin.ofNat 3 k)) h).trans_eq ?_
    --> ⊢ p0 w + ∑ p ∈ range (2 * nG), gt w p (x.ofLp (Fin.ofNat 3 0)) (x.ofLp (Fin.ofNat 3 1)) (x.ofLp (Fin.ofNat 3 2)) = p0 w + H.fn (GS nG c) x
    change p0 w + ∑ p ∈ _, gt w p (x 0) (x 1) (x 2) = _
    --> ⊢ p0 w + ∑ p ∈ range (2 * nG), gt w p (x.ofLp 0) (x.ofLp 1) (x.ofLp 2) = p0 w + H.fn (GS nG c) x
    simp [GS, gt, e, gg, N_a (ps_pos _), ng, dd_e, pt, pa]; scongr; /-> x✝ : x✝¹ ∈ range (2 * nG)  ⊢ c (x✝¹ / 2) / (ps x✝¹ * √(ps x✝¹)) * Real.exp (-(Real.pi / ps x✝¹ * dd (x.ofLp 0 - px x✝¹) (x.ofLp 1 - py x✝¹) (x.ofLp 2 - pz x✝¹))) = c (x✝¹ / 2) * (Real.exp (-(Real.pi * dd (x.ofLp 0 - px x✝¹) (x.ofLp 1 - py x✝¹) (x.ofLp 2 - pz x✝¹)) / ps x✝¹) / (ps x✝¹ * √(ps x✝¹))) -/ ring_nf
  have b (x : Space) : 0 ≤ p0 w + GS nG c x := by
    rcases le_total 0 (x 1) with h | h
    --> h : 0 ≤ x.ofLp 1
    · exact a x h
    --> h : x.ofLp 1 ≤ 0
    · have := a (mi x) (by simpa [mi_a]); rw [← M_a, par_GS] at this; /-> this : 0 ≤ p0 w + H.fn (sg 0 • GS nG c) x -/ simpa [sg] using this
  rw [ip_a, ip_a, ← integral_const_mul, ← iadd (by dec) (by dec)]
  --> ⊢ 0 ≤ ∫ (x : Space), p0 w * (u.fn x * u.fn x) + (GS nG c * u).fn x * u.fn x
  exact integral_nonneg fun x => by simp; /-> x : Space  ⊢ 0 ≤ p0 w * (u.fn x * u.fn x) + H.fn (GS nG c) x * u.fn x * u.fn x -/ linear_combination mul_nonneg (b x) (sq_nonneg (u x))
def V := GS nV vc
lemma sum_lt {M} [AddCommMonoid M] {a b} (h : a ≤ b) (f : ℕ → M) : ∑ k ∈ range b, (if k < a then f k else 0) = ∑ k ∈ range a, f k := by
  rw [← sum_filter]; congr 1; ext; simp; omega
lemma apriori (F : Facts) {s w w'} (g : Good w w') (p : Par s w) :
    0 ≤ ip (V*w) w + aa kap1 (th1*tau) w w' w w' + (∑ k ∈ range nG, cc k * (ip (Sy s (gg (2*k))) w * ip (Sy s (gg (2*k))) w))/2 := by
  have a := cover F 0 (by omega) (fun k => cc k + if k < nV then vc k else 0) (fun _ => rfl) w
  --> a : 0 ≤ p0 0 * (ip w) w + (ip ((GS nG fun k => cc k + if k < nV then vc k else 0) * w)) w
  rw [show GS nG (fun k => cc k + if k < nV then vc k else 0) = GS nG cc + V by
    simp only [V, GS_e, add_smul, sum_add_distrib, ite_smul, zero_smul, sum_lt F.2.2.2.2.2.2.2.2.1.2.1]] at a
  --> a : 0 ≤ p0 0 * (ip w) w + (ip ((GS nG cc + V) * w)) w
  have b := sum_nonneg (s := univ) fun k _ => cover F 1 (by omega) (fun k => -(cc k * (ps (2*k)/(2*Real.pi)))) (by simp [pc, ps]) (w' k)
  --> b : 0 ≤ ∑ i, (p0 1 * (ip (w' i)) (w' i) + (ip ((GS nG fun k => -(cc k * (ps (2 * k) / (2 * Real.pi)))) * w' i)) (w' i))
  have c : ∀ k ∈ range nG, cc k * ip (Sy 0 (gg (2*k)) * w) w ≤ ∑ l, cc k * (ps (2*k)/(2*Real.pi)) * ip (Sy 0 (gg (2*k)) * w' l) (w' l) + cc k * (ip (Sy s (gg (2*k))) w * ip (Sy s (gg (2*k))) w)/2 := fun k hk => by
    --> k : ℕ;  hk : k ∈ range nG
    --> ⊢ cc k * (ip ((Sy 0) (gg (2 * k)) * w)) w ≤ ∑ l, cc k * (ps (2 * k) / (2 * Real.pi)) * (ip ((Sy 0) (gg (2 * k)) * w' l)) (w' l) + … / 2
    have := mul_le_mul_of_nonneg_left (add_le_add (poin (ps_pos (2*k)) (pt (2*k)) g) (poin (ps_pos (2*k)) (mi (pt (2*k))) g)) (F.2.2.2.2.2.2.2.2.2.2.2.2.2.2.2.2.2.2.2.2.1.2.2.2.2 k (mem_range.1 hk))
    --> this : cc k * ((ip (N (ps (2 * k)) (pt (2 * k)) * w)) w + (ip (N (ps (2 * k)) (mi (pt (2 * k))) * w)) w) ≤ cc k * (ps (2 * k) / (2 * Real.pi) * ∑ k_1, (ip (N (ps (2 * k)) (pt (2 * k)) * w' k_1)) (w' k_1) + (ip (N (ps (2 * k)) (pt (2 * k)))) w ^ 2 + (ps (2 * k) / (2 * Real.pi) * ∑ k_1, (ip (N (ps (2 * k)) (mi (pt (2 * k))) * w' k_1)) (w' k_1) + (ip (N (ps (2 * k)) (mi (pt (2 * k))))) w ^ 2))
    unfold Par at p
    --> p : M w = sg s • w
    simp only [← M_N, gg, Sy_a, show sg 0 = 1 from rfl, one_smul, add_mul, map_add, map_smul, LinearMap.add_apply, LinearMap.smul_apply, ip_M _ _, p, Fin.sum_univ_three, smul_eq_mul, ← mul_assoc (sg s), sg_sq, mul_pow, pow_two (sg s)] at this ⊢
    linear_combination this
  have c := sum_le_sum c
  --> c : ∑ i ∈ range nG, cc i * (ip ((Sy 0) (gg (2 * i)) * w)) w ≤ ∑ i ∈ range nG, (∑ l, cc i * (ps (2 * i) / (2 * Real.pi)) * (ip ((Sy 0) (gg (2 * i)) * w' l)) (w' l) + cc i * ((ip ((Sy s) (gg (2 * i)))) w * (ip ((Sy s) (gg (2 * i)))) w) / 2)
  rw [sum_add_distrib, sum_comm, ← sum_div] at c
  --> c : … ≤ ∑ y, ∑ x ∈ range nG, cc x * (ps (2 * x) / (2 * Real.pi)) * (ip ((Sy 0) (gg (2 * x)) * w' y)) (w' y) + (∑ i ∈ range nG, …) / 2
  simp [GS_e, add_mul, sum_mul, smul_mul_assoc, sum_add_distrib, p0, ← mul_sum] at a b
  --> a : 0 ≤ kap1 * (ip w) w + (∑ x ∈ range nG, cc x * (ip ((Sy 0) (gg (2 * x)) * w)) w + (ip (V * w)) w)
  --> b : ∑ x, ∑ x_1 ∈ range nG, cc x_1 * (ps (2 * x_1) / (2 * Real.pi)) * (ip ((Sy 0) (gg (2 * x_1)) * w' x)) (w' x) ≤ th1 * tau * ∑ i, (ip (w' i)) (w' i)
  unfold aa; /-> ⊢ 0 ≤ (ip (V * w)) w + (kap1 * (ip w) w + th1 * tau * ∑ k, (ip (w' k)) (w' k)) + … -/ linarith
end HP
end

noncomputable section
namespace HP
open MeasureTheory Finset Function Numerics
set_option maxHeartbeats 600000
set_option autoImplicit false
lemma frob (n) (D : ℕ → ℕ → ℝ) (a b : ℕ → ℝ) : ∑ i ∈ range n, ∑ j ∈ range n, a i * D i j * b j ≤
    √(∑ i ∈ range n, ∑ j ∈ range n, D i j * D i j) * ((∑ i ∈ range n, a i^2 + ∑ i ∈ range n, b i^2)/2) := by
  have := Real.sum_mul_le_sqrt_mul_sqrt (range n ×ˢ range n) (fun p => D p.1 p.2) (fun p => a p.1 * b p.2)
  --> this : ∑ i ∈ range n ×ˢ range n, D i.1 i.2 * (a i.1 * b i.2) ≤ √(∑ i ∈ range n ×ˢ range n, D i.1 i.2 ^ 2) * √(∑ i ∈ range n ×ˢ range n, (a i.1 * b i.2) ^ 2)
  simp only [sum_product, mul_pow, ← sum_mul_sum, pow_two (D _ _)] at this
  --> this : ∑ x ∈ range n, ∑ x_1 ∈ range n, D x x_1 * (a x * b x_1) ≤ √(∑ x ∈ range n, ∑ x_1 ∈ range n, D x x_1 * D x x_1) * √((∑ i ∈ range n, a i ^ 2) * ∑ j ∈ range n, b j ^ 2)
  refine le_trans (le_of_eq (by scongr; ring)) (this.trans ?_); gcongr
  --> ⊢ √((∑ i ∈ range n, a i ^ 2) * ∑ j ∈ range n, b j ^ 2) ≤ (∑ i ∈ range n, a i ^ 2 + ∑ i ∈ range n, b i ^ 2) / 2
  rw [Real.sqrt_le_left (by positivity)]; /-> ⊢ (∑ i ∈ range n, a i ^ 2) * ∑ j ∈ range n, b j ^ 2 ≤ (… / 2) ^ 2 -/ linear_combination sq_nonneg (∑ i ∈ range n, a i^2 - ∑ i ∈ range n, b i^2) / 4
lemma frob_s {n d} {A B : ℕ → ℕ → ℝ} (a : ∀ i j, A i j = A j i) (b : ∀ i j, B i j = B j i)
    (h : √(2 * ∑ i ∈ range n, ∑ j ∈ range (i+1), Numerics.sq (A i j - (B i j + if i = j then d else 0))) ≤ d) (t) : QF n B t ≤ QF n A t := by
  have k (D : ℕ → ℕ → ℝ) (s : ∀ i j, D i j = D j i) (p : ∀ i, 0 ≤ D i i) (n) : ∑ i ∈ range n, ∑ j ∈ range n, D i j ≤ 2 * ∑ i ∈ range n, ∑ j ∈ range (i+1), D i j := by
    induction n with
    --> h : √(2 * ∑ i ∈ range n, ∑ j ∈ range (i + 1), Numerics.sq (A i j - (B i j + if i = j then d else 0))) ≤ d
    --> ⊢ ∑ i ∈ range 0, ∑ j ∈ range 0, D i j ≤ 2 * ∑ i ∈ range 0, ∑ j ∈ range (i + 1), D i j
    | zero => simp
    --> ih : ∑ i ∈ range n, ∑ j ∈ range n, D i j ≤ 2 * ∑ i ∈ range n, ∑ j ∈ range (i + 1), D i j
    --> ⊢ ∑ i ∈ range (n + 1), ∑ j ∈ range (n + 1), D i j ≤ 2 * ∑ i ∈ range (n + 1), ∑ j ∈ range (i + 1), D i j
    | succ n ih => simp only [sum_range_succ _ n, sum_add_distrib, s _ n]; /-> ⊢ ∑ x ∈ range n, ∑ j ∈ range n, D x j + ∑ x ∈ range n, D n x + (∑ x ∈ range n, D n x + D n n) ≤ 2 * (∑ i ∈ range n, ∑ j ∈ range (i + 1), D i j + (∑ x ∈ range n, D n x + D n n)) -/ linarith [p n]
  let D (i j) := B i j + (if i = j then d else 0) - A i j
  have : QF n D t ≤ d * _ := (frob n D t t).trans (mul_le_mul_of_nonneg_right (le_trans (Real.sqrt_le_sqrt
    ((k (fun i j => D i j * D i j) (fun i j => by simp only [D, a i j, b i j, @eq_comm _ i j]) (fun _ => mul_self_nonneg _) n).trans_eq (by congr 1; scongr; simp only [D, Numerics.sq]; ring))) h) (by positivity))
  --> this : QF n D t ≤ d * ((∑ i ∈ range n, t i ^ 2 + ∑ i ∈ range n, t i ^ 2) / 2)
  simp only [D, QF_sub, QF_add, QF_d] at this; /-> this : QF n B t + d * ∑ i ∈ range n, t i ^ 2 - QF n A t ≤ d * ((∑ i ∈ range n, t i ^ 2 + ∑ i ∈ range n, t i ^ 2) / 2) -/ linarith
lemma Lin.add {m a b} (h : Lin m a) (k : Lin m b) (c d : ℝ) : Lin m fun t => c * a t + d * b t := fun n T => by
  --> ⊢ ∃ w, ∀ (x : X n) (c_1 : ℝ) (t : ℕ → ℝ), (∀ (k : ℕ), H.fn (T k) x = c_1 * t k) → H.fn w x = c_1 * (fun t => c * a t + d * b t) t
  obtain ⟨u, h⟩ := h n T; obtain ⟨v, k⟩ := k n T
  --> u : HN n
  --> h : ∀ (x : X n) (c : ℝ) (t : ℕ → ℝ), (∀ (k : ℕ), H.fn (T k) x = c * t k) → H.fn u x = c * a t
  --> v : HN n
  --> k : ∀ (x : X n) (c : ℝ) (t : ℕ → ℝ), (∀ (k : ℕ), H.fn (T k) x = c * t k) → H.fn v x = c * b t
  exact ⟨c•u+d•v, fun x c t e => by simp [h x c t e, k x c t e]; /-> x : X n;  t : ℕ → ℝ;  e : ∀ (k : ℕ), H.fn (T k) x = c * t k  ⊢ c✝ * (c * a t) + d * (c * b t) = c * (c✝ * a t + d * b t) -/ ring⟩
lemma baz_blk {n d} {U O W : ℕ → ℕ → ℝ} (s : ∀ i j, U i j = U j i)
    (f : √(∑ i ∈ range n, ∑ j ∈ range n, Numerics.sq (∑ l ∈ range n, U i l * O j l - W i j)) < 2*d)
    (p : PS n fun i j => U i j - ∑ l ∈ range n, W i l * U j l - if i = j then d else 0) : Baz n U fun i j => O i j - if i = j then d else 0 := by
  obtain ⟨c, hc, k⟩ : ∃ c < d, ∀ y t : ℕ → ℝ, (∀ i ∈ range n, ∑ j ∈ range n, U i j * y j = t i) →
      QF n U y = ∑ i ∈ range n, y i * t i ∧ QF n O t + (d-c) * ∑ i ∈ range n, y i^2 ≤ QF n U y + c * ∑ i ∈ range n, t i^2 := by
    refine ⟨_, (div_lt_iff₀' two_pos).2 f, fun y t e => ⟨by rw [QF_mv]; exact sum_congr rfl fun i h => by rw [e i h], ?_⟩⟩
    --> y t : ℕ → ℝ;  e : ∀ i ∈ range n, ∑ j ∈ range n, U i j * y j = t i
    --> ⊢ QF n O t + (d - √(∑ i ∈ range n, ∑ j ∈ range n, Numerics.sq (∑ l ∈ range n, U i l * O j l - W i j)) / 2) * ∑ i ∈ range n, y i ^ 2 ≤ QF n U y + √(∑ i ∈ range n, ∑ j ∈ range n, Numerics.sq (∑ l ∈ range n, U i l * O j l - W i j)) / 2 * ∑ i ∈ range n, t i ^ 2
    have a := frob n (fun i j => ∑ l ∈ range n, U i l * O j l - W i j) y t
    --> a : ∑ i ∈ range n, ∑ j ∈ range n, y i * (∑ l ∈ range n, U i l * O j l - W i j) * t j ≤ √(∑ i ∈ range n, ∑ j ∈ range n, (∑ l ∈ range n, U i l * O j l - W i j) * (∑ l ∈ range n, U i l * O j l - W i j)) * ((∑ i ∈ range n, y i ^ 2 + ∑ i ∈ range n, t i ^ 2) / 2)
    have b := p y
    --> b : 0 ≤ QF n (fun i j => U i j - ∑ l ∈ range n, W i l * U j l - if i = j then d else 0) y
    simp only [QF_sub, QF_d, QF_sum, QF_r] at b
    --> b : 0 ≤ QF n U y - ∑ x ∈ range n, (∑ i ∈ range n, W i x * y i) * ∑ i ∈ range n, U i x * y i - d * ∑ i ∈ range n, y i ^ 2
    have : ∑ i ∈ range n, ∑ j ∈ range n, y i * (∑ l ∈ range n, U i l * O j l - W i j) * t j = QF n O t - ∑ l ∈ range n, (∑ i ∈ range n, W i l * y i) * ∑ i ∈ range n, U i l * y i := by
      rw [sum_comm, QF, ← sum_sub_distrib]; refine sum_congr rfl fun j hj => ?_
      --> j : ℕ;  hj : j ∈ range n
      --> ⊢ ∑ x ∈ range n, y x * (∑ l ∈ range n, U x l * O j l - W x j) * t j = ∑ j_1 ∈ range n, t j * O j j_1 * t j_1 - (∑ i ∈ range n, W i j * y i) * ∑ i ∈ range n, U i j * y i
      simp only [mul_sub, sub_mul, sum_sub_distrib, s _ j, e j hj]; simp only [mul_sum, sum_mul]; congr 1
      --> ⊢ ∑ x ∈ range n, ∑ i ∈ range n, y x * (U x i * O j i) * t j = ∑ j_1 ∈ range n, t j * O j j_1 * t j_1
      · rw [sum_comm]; refine sum_congr rfl fun l hl => ?_
        --> l : ℕ;  hl : l ∈ range n  ⊢ ∑ x ∈ range n, y x * (U x l * O j l) * t j = t j * O j l * t l
        rw [← e l hl, mul_sum]; scongr; rw [s]; /-> x✝ : x✝¹ ∈ range n  ⊢ y x✝¹ * (U l x✝¹ * O j l) * t j = t j * O j l * (U l x✝¹ * y x✝¹) -/ ring
      --> ⊢ ∑ x ∈ range n, y x * W x j * t j = ∑ i ∈ range n, W i j * y i * t j
      · scongr; /-> x✝ : x✝¹ ∈ range n  ⊢ y x✝¹ * W x✝¹ j * t j = W x✝¹ j * y x✝¹ * t j -/ ring
    rw [this] at a; unfold Numerics.sq; /-> a : QF n O t - ∑ l ∈ range n, (∑ i ∈ range n, W i l * y i) * ∑ i ∈ range n, U i l * y i ≤ …  ⊢ QF n O t + (d - √(∑ i ∈ range n, ∑ j ∈ range n, … * …) / 2) * ∑ i ∈ range n, y i ^ 2 ≤ QF n U y + √(∑ i ∈ range n, ∑ j ∈ range n, (∑ l ∈ range n, U i l * O j l - W i j) * (∑ l ∈ range n, U i l * O j l - W i j)) / 2 * ∑ i ∈ range n, t i ^ 2 -/ linear_combination a + b
  obtain ⟨Y, hY⟩ := ex_inv n U fun y e => by
    --> y : ℕ → ℝ;  e : ∀ i ∈ range n, ∑ j ∈ range n, U i j * y j = 0  ⊢ ∑ i ∈ range n, y i ^ 2 ≤ 0
    obtain ⟨a, b⟩ := k y 0 e
    --> a : QF n U y = ∑ i ∈ range n, y i * 0 i
    --> b : QF n O 0 + (d - c) * ∑ i ∈ range n, y i ^ 2 ≤ QF n U y + c * ∑ i ∈ range n, 0 i ^ 2
    rw [a] at b; simp [QF] at b; /-> b : (d - c) * ∑ i ∈ range n, y i ^ 2 ≤ 0 -/ exact nonpos_of_mul_nonpos_right b (by linarith)
  --> Y : ℕ → ℕ → ℝ
  --> hY : ∀ (t : ℕ → ℝ), ∀ i ∈ range n, ∑ j ∈ range n, U i j * ∑ k ∈ range n, Y j k * t k = t i
  refine ⟨fun t j => ∑ k ∈ range n, Y j k * t k, fun j _ T => ⟨∑ k ∈ range n, Y j k • T k, fun x c t e => by simp [e, mul_sum, mul_left_comm]⟩, fun t => ?_⟩
  --> t : ℕ → ℝ
  --> ⊢ QF n (fun i j => O i j - if i = j then d else 0) t ≤ 2 * ∑ k ∈ range n, (fun t j => ∑ k ∈ range n, Y j k * t k) t k * t k - QF n U ((fun t j => ∑ k ∈ range n, Y j k * t k) t)
  obtain ⟨a, b⟩ := k _ t (hY t)
  --> a : (QF n U fun j => ∑ k ∈ range n, Y j k * t k) = ∑ i ∈ range n, (∑ k ∈ range n, Y i k * t k) * t i
  --> b : QF n O t + (d - c) * ∑ i ∈ range n, (∑ k ∈ range n, Y i k * t k) ^ 2 ≤ (QF n U fun j => ∑ k ∈ range n, Y j k * t k) + c * ∑ i ∈ range n, t i ^ 2
  have q (y : ℕ → ℝ) := mul_nonneg (sub_nonneg.2 hc.le) (by positivity : 0 ≤ ∑ i ∈ range n, y i^2)
  --> q : ∀ (y : ℕ → ℝ), 0 ≤ (d - c) * ∑ i ∈ range n, y i ^ 2
  rw [QF_sub, QF_d]; /-> ⊢ QF n O t - d * ∑ i ∈ range n, t i ^ 2 ≤ … -/ linear_combination b + 2*a + q t + q fun j => ∑ k ∈ range n, Y j k * t k
lemma d2_e (a b) : d2 a b = sd (a/4294967296) (b/4294967296) + sd (a%4294967296) (b%4294967296) := by simp only [d2, sd]
lemma dot_e (n) (a b : ℕ → ℕ) (c d : ℝ) : c*d/2 * dot (∑ l ∈ range n, d0 (a l)) (∑ l ∈ range n, d0 (b l)) (∑ l ∈ range n, d2 (a l) (b l)) =
    ∑ l ∈ range (2*n), (c * vl (a (l/2)) l) * (d * vl (b (l/2)) l) := by
  have k (a b : ℕ) : (sd a b : ℝ) = (a-b)^2 := by rcases le_total a b with h | h <;> simp only [sd, Nat.cast_mul] <;> rw [Nat.cast_sub (by omega)] <;> simp [h] <;> ring
  simp only [dot, sum_two, Nat.cast_add, Nat.cast_sum, ← sum_add_distrib, ← sum_sub_distrib, mul_sum]; scongr
  --> x✝ : x✝¹ ∈ range n
  --> ⊢ c * d / 2 * (↑(d0 (a x✝¹)) + ↑(d0 (b x✝¹)) - ↑(d2 (a x✝¹) (b x✝¹))) = c * vl (a (2 * x✝¹ / 2)) (2 * x✝¹) * (d * vl (b (2 * x✝¹ / 2)) (2 * x✝¹)) + c * vl (a ((2 * x✝¹ + 1) / 2)) (2 * x✝¹ + 1) * (d * vl (b ((2 * x✝¹ + 1) / 2)) (2 * x✝¹ + 1))
  simp [d0, d2_e, k, vl, odd2]; ring
lemma vl_p (f : ℕ → ℕ) (j) (h : ∀ i, f i < 4294967296) : vl (f (2*(j/2)) * 4294967296 + f (2*(j/2)+1)) j = f j - 2147483648 := by
  simp only [vl, dm (h _)]; congr 2; /-> ⊢ (if j % 2 = 0 then f (2 * (j / 2)) else f (2 * (j / 2) + 1)) = f j -/ split_ifs <;> congr 1 <;> omega
lemma Ub_c (k i j) : Ub k i j = Ub k j i := by
  have e (i j) := vl_p (fun j => UI k (tr i j)) j fun _ => Nat.mod_lt _ (by omega)
  --> e : ∀ (i j : ℕ), vl (UI k (tr i (2 * (j / 2))) * 4294967296 + UI k (tr i (2 * (j / 2) + 1))) j = ↑(UI k (tr i j)) - 2147483648
  simp only [Ub, UP, e, tr_c i j]
lemma Ob_c (k i j) : Os k i j = Os k j i := by rw [Os, Os, add_comm]
lemma flat (A B : ℕ → ℕ → ℕ → ℕ) {a b i j n : ℕ} (k) (h : i < a ∧ j < a ∧ n ≤ b) :
    ∑ l ∈ range n, d2 (A (((k*a+i)*b+l)/b/a) (((k*a+i)*b+l)/b%a) (((k*a+i)*b+l)%b)) (B (((k*a+j)*b+l)/b/a) (((k*a+j)*b+l)/b%a) (((k*a+j)*b+l)%b)) = ∑ l ∈ range n, d2 (A k i l) (B k j l) :=
  sum_congr rfl fun l hl => by simp only [dm ((mem_range.1 hl).trans_le h.2.2), dm h.1, dm h.2.1]
lemma LD_e (w x y) : LDs w x y = ∑ j ∈ range (rk w), d2 (LP w x j) (LP w y j) := by
  unfold LDs; split_ifs with h; /-> h : x < m + 1 ∧ y < m + 1 ∧ rk w ≤ km  ⊢ LDf ((w * (m + 1) + x) * km) ((w * (m + 1) + y) * km) (rk w) = ∑ j ∈ range (rk w), d2 (LP w x j) (LP w y j) -/ exacts [flat LP LP w h, rfl]
lemma RD_e (w x y) : RD w x y = ∑ j ∈ range (hz w), d2 (MP w x j) (UP w y j) := by
  unfold RD; split_ifs with h; /-> h : x < h2 ∧ y < h2 ∧ hz w ≤ hm  ⊢ RDf ((w * h2 + x) * hm) ((w * h2 + y) * hm) (hz w) = ∑ l ∈ range (hz w), d2 (MP w x l) (UP w y l) -/ exacts [flat MP UP w h, rfl]
lemma MD_e (w x y) : MD w x y = ∑ j ∈ range (hz w), d2 (UP w x j) (OP w y j) := by
  unfold MD; split_ifs with h; swap; /-> h : ¬(x < h2 ∧ y < h2 ∧ cut w (y / 32) ≤ hm)  ⊢ ∑ l ∈ range (hz w), d2 (UP w x l) (OP w y l) = ∑ l ∈ range (hz w), d2 (UP w x l) (OP w y l) -/ rfl
  --> h : x < h2 ∧ y < h2 ∧ cut w (y / 32) ≤ hm
  --> ⊢ MDf ((w * h2 + x) * hm) ((w * h2 + y) * hm) (cut w (y / 32)) + SU w x (y / 32) = ∑ l ∈ range (hz w), d2 (UP w x l) (OP w y l)
  rw [← Nat.add_sub_cancel' (show cut w (y/32) ≤ hz w from min_le_left _ _), sum_range_add]
  --> ⊢ … = ∑ x_1 ∈ range (cut w (y / 32)), d2 (UP w x x_1) (OP w y x_1) + ∑ x_1 ∈ range (hz w - cut w (y / 32)), d2 (UP w x (cut w (y / 32) + x_1)) (OP w y (cut w (y / 32) + x_1))
  refine congrArg₂ (· + ·) (flat UP OP w h) ?_
  --> ⊢ SU w x (y / 32) = …
  simp only [SU]; refine sum_congr rfl fun l hl => ?_
  --> l : ℕ;  hl : l ∈ range (hz w - cut w (y / 32))
  --> ⊢ d0 (UP w x (cut w (y / 32) + l)) = d2 (UP w x (cut w (y / 32) + l)) (OP w y (cut w (y / 32) + l))
  rw [OP, if_pos (by rw [mem_range] at hl; unfold cut at *; omega), d2_e, d0]
lemma Os_e (n k t) : QF n (Os k) t = QF n (Ob k) t := by unfold Os; rw [QF_div, QF_add, QF_t n (Ob k)]; /-> ⊢ (QF n (Ob k) t + QF n (Ob k) t) / 2 = QF n (Ob k) t -/ ring
lemma baz_h (F : Facts) : Baz m Uh Oh := by
  have B (k) (hk : k < nb) := baz_blk (n := 2*hz k) (d := dM) (O := Ob k) (W := fun i j => qM * vl (MP k i (j/2)) j) (Ub_c k)
    (by simpa only [qUO, UN, ON, MD_e, dot_e, Ub, Ob] using F.2.2.2.2.2.2.2.2.2.2.2.2.2.2.2.2.2.2.1 k hk) (by have := F.2.2.2.2.2.2.2.2.2.2.2.2.2.2.2.2.2.2.2.1 k hk; simp only [qMU, UN, MN, RD_e, dot_e] at this; /-> k : ℕ;  hk : k < nb;  this : psd (2 * hz k) fun i j => Ub k i j - ∑ l ∈ range (2 * hz k), qM * vl (MP k i (l / 2)) l * (qU * vl (UP k j (l / 2)) l) - if i = j then dM else 0  ⊢ PS (2 * hz k) fun i j => Ub k i j - ∑ l ∈ range (2 * hz k), qM * vl (MP k i (l / 2)) l * Ub k j l - if i = j then dM else 0 -/ exact this)
  --> B : ∀ k < nb, Baz (2 * hz k) (Ub k) fun i j => Ob k i j - if i = j then dM else 0
  choose! Y L B using B
  --> Y : ℕ → (ℕ → ℝ) → ℕ → ℝ;  L : ∀ k < nb, ∀ (k_1 : ℕ), Lin (2 * hz k) fun x => Y k x k_1
  --> B : ∀ k < nb, ∀ (t : ℕ → ℝ), QF (2 * hz k) (fun i j => Ob k i j - if i = j then dM else 0) t ≤ 2 * ∑ k_1 ∈ range (2 * hz k), Y k t k_1 * t k_1 - QF (2 * hz k) (Ub k) (Y k t)
  have a := F.2.2.2.2.2.2.2.2.2.2.2.2.2.2.1; have b (k) (hk : k ∈ range nb) (i) (hi : i ∈ range (2*hz k)) := F.2.2.2.2.2.2.2.2.2.2.2.2.2.2.2.1 k (mem_range.1 hk) i (mem_range.1 hi)
  --> a : ∀ x < m, blk x < nb ∧ loc x < 2 * hz (blk x) ∧ mem (blk x) (loc x) = x
  --> b : ∀ k ∈ range nb, ∀ i ∈ range (2 * hz k), mem k i < m ∧ blk (mem k i) = k ∧ loc (mem k i) = i
  have s1 (k) (hk : k ∈ range nb) (f : ℕ → ℕ → ℝ) : ∑ x ∈ range m, (if k = blk x then f x (loc x) else 0) = ∑ i ∈ range (2*hz k), f (Numerics.mem k i) i := by
    rw [← sum_filter]; have b := b k hk; clear L B F
    --> b : ∀ i ∈ range (2 * hz k), mem k i < m ∧ blk (mem k i) = k ∧ loc (mem k i) = i
    --> ⊢ ∑ a ∈ range m with k = blk a, f a (loc a) = ∑ i ∈ range (2 * hz k), f (mem k i) i
    apply sum_nbij' loc (Numerics.mem k) <;> grind
  have s2 (f : ℕ → ℕ → ℕ → ℝ) : ∑ x ∈ range m, f (blk x) x (loc x) = ∑ k ∈ range nb, ∑ i ∈ range (2*hz k), f k (Numerics.mem k i) i := by
    rw [← sum_congr rfl fun k hk => s1 k hk (f k), sum_comm]
    --> ⊢ ∑ x ∈ range m, f (blk x) x (loc x) = ∑ y ∈ range m, ∑ x ∈ range nb, if x = blk y then f x y (loc y) else 0
    exact sum_congr rfl fun x h => by simp [(a x (mem_range.1 h)).1]
  have s3 (A : ℕ → ℕ → ℕ → ℝ) (f : ℕ → ℕ → ℕ → ℝ) : QF m (fun x y => if blk x = blk y then A (blk x) (loc x) (loc y) else 0) (fun x => f (blk x) x (loc x)) =
      ∑ k ∈ range nb, QF (2*hz k) (A k) fun i => f k (Numerics.mem k i) i := by
    refine (s2 fun k x i => ∑ y ∈ range m, f k x i * (if k = blk y then A k i (loc y) else 0) * f (blk y) y (loc y)).trans (sum_congr rfl fun k hk => sum_congr rfl fun i _ => ?_)
    --> k : ℕ;  hk : k ∈ range nb;  i : ℕ;  x✝ : i ∈ range (2 * hz k)
    --> ⊢ ∑ y ∈ range m, (f k (mem k i) i * if k = blk y then A k i (loc y) else 0) * f (blk y) y (loc y) = ∑ j ∈ range (2 * hz k), (fun i => f k (mem k i) i) i * A k i j * (fun i => f k (mem k i) i) j
    refine Eq.trans (sum_congr rfl fun y _ => ?_) (s1 k hk fun y j => f k (Numerics.mem k i) i * A k i j * f k y j)
    --> y : ℕ;  x✝ : y ∈ range m
    --> ⊢ … = if k = blk y then f k (mem k i) i * A k i (loc y) * f k y (loc y) else 0
    split_ifs with h <;> simp [h]
  refine ⟨fun t x => Y (blk x) (fun i => t (Numerics.mem (blk x) i)) (loc x) * (if blk x < nb then 1 else 0), fun x n T => ?_, fun t => ?_⟩
  --> x n : ℕ;  T : ℕ → HN n
  --> ⊢ ∃ w, ∀ (x_1 : X n) (c : ℝ) (t : ℕ → ℝ), (∀ (k : ℕ), H.fn (T k) x_1 = c * t k) → H.fn w x_1 = c * (fun x_2 => (fun t x => Y (blk x) (fun i => t (mem (blk x) i)) (loc x) * if blk x < nb then 1 else 0) x_2 x) t
  · dsimp only; split_ifs with h
    --> h : blk x < nb  ⊢ ∃ w, ∀ (x_1 : X n) (c : ℝ) (t : ℕ → ℝ), … → H.fn w x_1 = c * (… * 1)
    · obtain ⟨w, h⟩ := L _ h (loc x) n fun i => T (Numerics.mem (blk x) i)
      --> w : HN n
      --> h : ∀ (x_1 : X n) (c : ℝ) (t : ℕ → ℝ), (∀ (k : ℕ), H.fn (T (mem (blk x) k)) x_1 = c * t k) → H.fn w x_1 = c * (fun x_2 => Y (blk x) x_2 (loc x)) t
      exact ⟨w, fun x c t e => by simpa using h x c _ fun _ => e _⟩
    --> h : ¬blk x < nb  ⊢ ∃ w, ∀ (x_1 : X n) (c : ℝ) (t : ℕ → ℝ), … → H.fn w x_1 = c * (… * 0)
    · exact ⟨0, by simp⟩
  --> t : ℕ → ℝ
  --> ⊢ QF m Oh t ≤ 2 * ∑ k ∈ range m, (fun t x => Y (blk x) (fun i => t (mem (blk x) i)) (loc x) * if blk x < nb then 1 else 0) t k * t k - QF m Uh ((fun t x => Y (blk x) (fun i => t (mem (blk x) i)) (loc x) * if blk x < nb then 1 else 0) t)
  let y (k i) := Y k (fun i => t (Numerics.mem k i)) i * (if k < nb then 1 else 0)
  refine (s3 (fun k i j => Os k i j - if i = j then dM else 0) fun _ x _ => t x).trans_le (le_of_le_of_eq ?_
    (congrArg₂ (2 * · - ·) (s2 fun k x i => y k i * t x) (s3 Ub fun k _ i => y k i)).symm)
  --> ⊢ (∑ k ∈ range nb, QF (2 * hz k) (fun i j => Os k i j - if i = j then dM else 0) fun i => t (mem k i)) ≤ 2 * ∑ k ∈ range nb, ∑ i ∈ range (2 * hz k), y k i * t (mem k i) - ∑ k ∈ range nb, QF (2 * hz k) (Ub k) fun i => y k i
  rw [mul_sum, ← sum_sub_distrib]
  --> ⊢ … ≤ ∑ x ∈ range nb, (2 * ∑ i ∈ range (2 * hz x), y x i * t (mem x i) - QF (2 * hz x) (Ub x) fun i => y x i)
  exact sum_le_sum fun k hk => by simpa [y, QF_sub, Os_e, mem_range.1 hk] using B k (mem_range.1 hk) _
lemma sw_sw {x} (h : x ∈ range m) : sw x ∈ range m ∧ sw (sw x) = x := by
  rw [mem_range, m] at *
  --> h : x < r * r  ⊢ sw x < r * r ∧ sw (sw x) = x
  have a := Nat.div_lt_of_lt_mul h
  --> a : x / r < r
  have b := Nat.mod_lt x (Nat.zero_lt_of_lt a)
  --> b : x % r < r
  simp only [sw, dm a]; /-> ⊢ x % r * r + x / r < r * r ∧ x / r * r + x % r = x -/ exact ⟨by nlinarith, Nat.div_add_mod' _ _⟩
def Bt (t : ℕ → ℝ) (x : ℕ) := al x * t x + be x * t (sw x)
lemma be_sw {x} (h : x ∈ range m) : be (sw x) = be x := by simp only [be, sw_sw h, eq_comm]
lemma Bt_adj (a b : ℕ → ℝ) : ∑ x ∈ range m, Bt a x * b x = ∑ x ∈ range m, a x * Bt b x := by
  simp only [Bt, add_mul, mul_add, sum_add_distrib]; congr 1
  --> ⊢ ∑ x ∈ range m, al x * a x * b x = ∑ x ∈ range m, a x * (al x * b x)
  · scongr; /-> x✝¹ : ℕ;  x✝ : x✝¹ ∈ range m  ⊢ al x✝¹ * a x✝¹ * b x✝¹ = a x✝¹ * (al x✝¹ * b x✝¹) -/ ring
  --> ⊢ ∑ x ∈ range m, be x * a (sw x) * b x = ∑ x ∈ range m, a x * (be x * b (sw x))
  · exact sum_nbij' sw sw (fun _ h => (sw_sw h).1) (fun _ h => (sw_sw h).1) (fun _ h => (sw_sw h).2) (fun _ h => (sw_sw h).2) fun x h => by
      --> x : ℕ;  h : x ∈ range m  ⊢ be x * a (sw x) * b x = a (sw x) * (be (sw x) * b (sw (sw x)))
      rw [be_sw h, (sw_sw h).2]; /-> ⊢ be x * a (sw x) * b x = a (sw x) * (be x * b x) -/ ring
lemma Bt_Bt (t) {x} (h : x ∈ range m) : Bt (Bt t) x = t x := by
  have : rt2^2 = 1/2 := Real.sq_sqrt (by norm_num)
  simp only [Bt, al, be, sw_sw h]; /-> ⊢ (if x < sw x then rt2 else if sw x < x then -rt2 else 1) * ((if x < sw x then rt2 else if sw x < x then -rt2 else 1) * t x + (if x = sw x then 0 else rt2) * t (sw x)) + (if x = sw x then 0 else rt2) * ((if sw x < x then rt2 else if x < sw x then -rt2 else 1) * t (sw x) + (if sw x = x then 0 else rt2) * t x) = t x -/ split_ifs <;> first | omega | ring1 | linear_combination 2*t x*this
def BB (A : ℕ → ℕ → ℝ) (x y : ℕ) := Bt (fun x => Bt (A x) y) x
lemma QF_Bt (A t) : QF m (BB A) t = QF m A (Bt t) := by
  rw [QF_mv, QF_mv, Bt_adj]; scongr; congr 1
  --> x✝¹ : ℕ;  x✝ : x✝¹ ∈ range m
  --> ⊢ ∑ j ∈ range m, BB A x✝¹ j * t j = Bt (fun i => ∑ j ∈ range m, A i j * Bt t j) x✝¹
  simp only [← Bt_adj]; simp only [BB, Bt, mul_sum, ← sum_add_distrib]; scongr; /-> x✝² : x✝³ ∈ range m  ⊢ (al x✝³ * (al x✝¹ * A x✝³ x✝¹ + be x✝¹ * A x✝³ (sw x✝¹)) + be x✝³ * (al x✝¹ * A (sw x✝³) x✝¹ + be x✝¹ * A (sw x✝³) (sw x✝¹))) * t x✝¹ = al x✝³ * ((al x✝¹ * A x✝³ x✝¹ + be x✝¹ * A x✝³ (sw x✝¹)) * t x✝¹) + be x✝³ * ((al x✝¹ * A (sw x✝³) x✝¹ + be x✝¹ * A (sw x✝³) (sw x✝¹)) * t x✝¹) -/ ring
lemma baz (F : Facts) : Baz m U fun x y => Om (tr x y) := by
  obtain ⟨Y, L, B⟩ := baz_h F
  --> Y : (ℕ → ℝ) → ℕ → ℝ;  L : ∀ (k : ℕ), Lin m fun x => Y x k
  --> B : ∀ (t : ℕ → ℝ), QF m Oh t ≤ 2 * ∑ k ∈ range m, Y t k * t k - QF m Uh (Y t)
  have s (A : ℕ → ℕ → ℝ) (h : ∀ i j, A i j = A j i) (i j) : BB A i j = BB A j i := by
    simp only [BB, Bt]; rw [h i j, h i (sw j), h (sw i) j, h (sw i) (sw j)]; /-> ⊢ al i * (al j * A j i + be j * A (sw j) i) + be i * (al j * A j (sw i) + be j * A (sw j) (sw i)) = al j * (al i * A j i + be i * A j (sw i)) + be j * (al i * A (sw j) i + be i * A (sw j) (sw i)) -/ ring
  have a := frob_s (A := Uh) (fun i j => by have := Ub_c (blk i) (loc i) (loc j); unfold Uh; clear * - this; grind) (s U fun i j => by rw [U, U, tr_c (i/r), tr_c (i%r)]) F.2.2.2.2.2.2.2.2.2.2.2.2.2.2.2.2.1
  --> a : ∀ (t : ℕ → ℝ), QF m (BB U) t ≤ QF m Uh t
  have b := frob_s (A := Oh) (fun i j => by have := Ob_c (blk i) (loc i) (loc j); unfold Oh; clear * - this; grind) (s (fun x y => Om (tr x y)) fun i j => by rw [tr_c]) F.2.2.2.2.2.2.2.2.2.2.2.2.2.2.2.2.2.1
  --> b : ∀ (t : ℕ → ℝ), QF m (BB fun x y => Om (tr x y)) t ≤ QF m Oh t
  simp only [QF_Bt] at a b
  --> a : ∀ (t : ℕ → ℝ), QF m U (Bt t) ≤ QF m Uh t
  --> b : ∀ (t : ℕ → ℝ), QF m (fun x y => Om (tr x y)) (Bt t) ≤ QF m Oh t
  have l (k) : Lin m fun t => Y (Bt t) k := fun n T => by
    --> k n : ℕ;  T : ℕ → HN n
    --> ⊢ ∃ w, ∀ (x : X n) (c : ℝ) (t : ℕ → ℝ), (∀ (k : ℕ), H.fn (T k) x = c * t k) → H.fn w x = c * (fun t => Y (Bt t) k) t
    obtain ⟨w, h⟩ := L k n fun x => al x • T x + be x • T (sw x)
    --> w : HN n
    --> h : ∀ (x : X n) (c : ℝ) (t : ℕ → ℝ), (∀ (k : ℕ), H.fn (al k • T k + be k • T (sw k)) x = c * t k) → H.fn w x = c * (fun x => Y x k) t
    exact ⟨w, fun x c t e => h x c _ fun k => by simp [e, Bt]; /-> h : ∀ (x : X n) (c : ℝ) (t : ℕ → ℝ), … → H.fn w x = c * (fun x => Y x k✝) t;  x : X n;  c : ℝ;  t : ℕ → ℝ;  e : ∀ (k : ℕ), H.fn (T k) x = c * t k  ⊢ al k * (c * t k) + be k * (c * t (sw k)) = c * (al k * t k + be k * t (sw k)) -/ ring⟩
  refine ⟨fun t => Bt (Y (Bt t)), fun k => (l _).add (l _) _ _, fun t => ?_⟩
  --> t : ℕ → ℝ
  --> ⊢ QF m (fun x y => Om (tr x y)) t ≤ 2 * ∑ k ∈ range m, (fun t => Bt (Y (Bt t))) t k * t k - QF m U ((fun t => Bt (Y (Bt t))) t)
  have e (A) : QF m A (Bt (Bt t)) = QF m A t := sum_congr rfl fun _ h => sum_congr rfl fun _ k => by rw [Bt_Bt t h, Bt_Bt t k]
  dsimp only; rw [Bt_adj, ← e]; /-> ⊢ QF m (fun x y => Om (tr x y)) (Bt (Bt t)) ≤ 2 * ∑ x ∈ range m, Y (Bt t) x * Bt t x - QF m U (Bt (Y (Bt t))) -/ linarith [a (Y (Bt t)), b (Bt t), B (Bt t)]

lemma A2_e (w x y) : A2 w x y = ∑ b ∈ range (2*(2*rk w)), LV w b x * LV w b y := by
  have c (x) : cls x = 0 ∨ cls x = 1 := Nat.mod_two_eq_zero_or_one _
  have d (a b) : d2 a b = d2 b a := by
    have s (a b) : sd a b = sd b a := by simp only [sd, add_comm a b, min_comm a b]
    rw [d2_e, d2_e, s (a/_), s (a%_)]
  rw [A2, sum_two]; split_ifs with h
  --> h : cls x = cls y
  --> ⊢ A w x y = ∑ i ∈ range (2 * rk w), (LV w (2 * i) x * LV w (2 * i) y + LV w (2 * i + 1) x * LV w (2 * i + 1) y)
  · have : LD w (tr x y) = ∑ j ∈ range (rk w), d2 (LP w x j) (LP w y j) := by
      rcases tr_cases x y with k | k <;> simp [LD, LD_e, k.1, k.2, h, d (LP w x _)]
    rw [A, this, LN, LN, qL2, dot_e]; scongr
    --> x✝ : x✝¹ ∈ range (2 * rk w)
    --> ⊢ qL * vl (LP w x (x✝¹ / 2)) x✝¹ * (qL * vl (LP w y (x✝¹ / 2)) x✝¹) = LV w (2 * x✝¹) x * LV w (2 * x✝¹) y + LV w (2 * x✝¹ + 1) x * LV w (2 * x✝¹ + 1) y
    rcases c y with k | k <;> simp [LV, h, k, odd2]
  --> h : ¬cls x = cls y
  --> ⊢ 0 = ∑ i ∈ range (2 * rk w), (LV w (2 * i) x * LV w (2 * i) y + LV w (2 * i + 1) x * LV w (2 * i + 1) y)
  · rcases c x with a | a <;> rcases c y with b | b <;> simp [LV, a, b] at h ⊢
lemma A2_c (w x y) : A2 w x y = A2 w y x := by simp only [A2_e, mul_comm (LV w _ x)]
lemma A2_QF (w n B) : ∑ b ∈ range (2*(2*rk w)), QF n B (LV w b) = ∑ x ∈ range n, ∑ y ∈ range n, A2 w x y * B x y := by
  simp only [QF, A2_e, sum_mul]; rw [sum_comm]; scongr; rw [sum_comm]; scongr; /-> x✝⁴ : x✝⁵ ∈ range n;  x✝² : x✝³ ∈ range n;  x✝ : x✝¹ ∈ range (2 * (2 * rk w))  ⊢ LV w x✝¹ x✝⁵ * B x✝⁵ x✝³ * LV w x✝¹ x✝³ = LV w x✝¹ x✝⁵ * LV w x✝¹ x✝³ * B x✝⁵ x✝³ -/ ring
def S2 (f : ℕ → ℕ → ℝ) := ∑ a ∈ range r, ∑ b ∈ range r, f a b
def S4 (f : ℕ → ℕ → ℕ → ℕ → ℝ) := S2 fun a b => S2 fun c d => f a b c d
lemma sum_m {M} [AddCommMonoid M] (f : ℕ → ℕ → ℕ → M) : ∑ x ∈ range m, f x (x/r) (x%r) = ∑ a ∈ range r, ∑ b ∈ range r, f (a*r+b) a b := by
  simp only [← sum_dm, Nat.div_add_mod', m]
lemma sum_mm (f : ℕ → ℕ → ℕ → ℕ → ℝ) (A : ℕ → ℕ → ℝ) : ∑ x ∈ range m, ∑ y ∈ range m, A x y * f (x/r) (x%r) (y/r) (y%r) = S4 fun a b c d => A (a*r+b) (c*r+d) * f a b c d := by
  rw [S4, S2, ← sum_dm r r]; refine sum_congr rfl fun _ _ => ?_
  --> x✝¹ : ℕ;  x✝ : x✝¹ ∈ range (r * r)
  --> ⊢ ∑ y ∈ range m, A x✝¹ y * f (x✝¹ / r) (x✝¹ % r) (y / r) (y % r) = S2 fun c d => A (x✝¹ / r * r + x✝¹ % r) (c * r + d) * f (x✝¹ / r) (x✝¹ % r) c d
  rw [S2, ← sum_dm]; /-> ⊢ … = ∑ x ∈ range (r * r), A (x✝¹ / r * r + x✝¹ % r) (x / r * r + x % r) * f (x✝¹ / r) (x✝¹ % r) (x / r) (x % r) -/ simp only [Nat.div_add_mod', m]
lemma A4_pos (w) (f : ℕ → ℕ → ℕ → ℕ → ℝ) (h : PS m fun x y => f (x/r) (x%r) (y/r) (y%r)) : 0 ≤ S4 fun a b c d => A4 w a b c d * f a b c d := by
  unfold A4; rw [← sum_mm, ← A2_QF]; /-> ⊢ 0 ≤ ∑ b ∈ range (2 * (2 * rk w)), QF m (fun x y => f (x / r) (x % r) (y / r) (y % r)) (LV w b) -/ exact sum_nonneg fun _ _ => h _
lemma s12 (f) : S4 f = S4 fun a b c d => f b a c d := by unfold S4 S2; /-> ⊢ ∑ a ∈ range r, ∑ b ∈ range r, (fun a b => ∑ a_1 ∈ range r, ∑ b_1 ∈ range r, (fun c d => f a b c d) a_1 b_1) a b = ∑ a ∈ range r, ∑ b ∈ range r, (fun a b => ∑ a_1 ∈ range r, ∑ b_1 ∈ range r, (fun c d => (fun a b c d => f b a c d) a b c d) a_1 b_1) a b -/ exact sum_comm
lemma s23 (f) : S4 f = S4 fun a b c d => f a c b d := by unfold S4 S2; /-> ⊢ ∑ a ∈ range r, ∑ b ∈ range r, (fun a b => ∑ a_1 ∈ range r, ∑ b_1 ∈ range r, (fun c d => f a b c d) a_1 b_1) a b = ∑ a ∈ range r, ∑ b ∈ range r, (fun a b => ∑ a_1 ∈ range r, ∑ b_1 ∈ range r, (fun c d => (fun a b c d => f a c b d) a b c d) a_1 b_1) a b -/ exact sum_congr rfl fun _ _ => sum_comm
lemma s34 (f) : S4 f = S4 fun a b c d => f a b d c := by unfold S4 S2; /-> ⊢ ∑ a ∈ range r, ∑ b ∈ range r, (fun a b => ∑ a_1 ∈ range r, ∑ b_1 ∈ range r, (fun c d => f a b c d) a_1 b_1) a b = ∑ a ∈ range r, ∑ b ∈ range r, (fun a b => ∑ a_1 ∈ range r, ∑ b_1 ∈ range r, (fun c d => (fun a b c d => f a b d c) a b c d) a_1 b_1) a b -/ exact sum_congr rfl fun _ _ => sum_congr rfl fun _ _ => sum_comm
lemma S2_add (f g : ℕ → ℕ → ℝ) : S2 (fun a b => f a b + g a b) = S2 f + S2 g := by simp [S2, sum_add_distrib]
lemma S2_sub (f g : ℕ → ℕ → ℝ) : S2 (fun a b => f a b - g a b) = S2 f - S2 g := by simp [S2]
lemma S2_mul (c) (g : ℕ → ℕ → ℝ) : S2 (fun a b => c * g a b) = c * S2 g := by simp [S2, mul_sum]
lemma S2_cg {f g} (h : ∀ a < r, ∀ b < r, f a b = g a b) : S2 f = S2 g :=
  sum_congr rfl fun a k => sum_congr rfl fun b l => h a (mem_range.1 k) b (mem_range.1 l)
def Ev (ψ : HN 18) (x : ℕ) := if x < m then EJ univ (φ (x/r)) (φ (x%r)) ψ else ψ
def Θ (ψ : HN 18) (w b : ℕ) := ∑ x ∈ range (m+1), LV w b x • Ev ψ x
lemma Θ_e (ψ w b) : Θ ψ w b = ∑ p ∈ range r, ∑ q ∈ range r, LV w b (p*r+q) • EJ univ (φ p) (φ q) ψ + LV w b m • ψ := by
  rw [Θ, sum_range_succ, ← sum_m fun x p q => LV w b x • EJ univ (φ p) (φ q) ψ]; congr 1
  --> ⊢ ∑ x ∈ range m, LV w b x • Ev ψ x = ∑ x ∈ range m, LV w b x • EJ univ (φ (x / r)) (φ (x % r)) ψ
  · exact sum_congr rfl fun x h => by rw [Ev, if_pos (mem_range.1 h)]
  --> ⊢ LV w b m • Ev ψ m = LV w b m • ψ
  · simp [Ev]
def ga (ψ : HN 18) (a b : ℕ) := γ ψ (φ a) (φ b)
def Ga (ψ : HN 18) (a b c d : ℕ) := Γ ψ (φ a) (φ b) (φ c) (φ d)
lemma Θ_sq (ψ w) : ∑ b ∈ range (2*(2*rk w)), ip (Θ ψ w b) (Θ ψ w b) = S4 (fun a b c d => A4 w a b c d * (S a c * ga ψ b d + Ga ψ b c a d))
    + 2 * S2 (fun a b => A2 w (a*r+b) m * ga ψ a b) + A2 w m m * ip ψ ψ := by
  simp only [Θ, bil_sum, A2_QF, A4]; rw [← sum_mm, S2, ← sum_m fun x a b => A2 w x m * ga ψ a b]
  --> ⊢ ∑ x ∈ range (m + 1), ∑ y ∈ range (m + 1), A2 w x y * (ip (Ev ψ x)) (Ev ψ y) = ∑ x ∈ range m, ∑ y ∈ range m, A2 w x y * (S (x / r) (y / r) * ga ψ (x % r) (y % r) + Ga ψ (x % r) (y / r) (x / r) (y % r)) + 2 * ∑ x ∈ range m, A2 w x m * ga ψ (x / r) (x % r) + A2 w m m * (ip ψ) ψ
  simp only [sum_range_succ, ← add_assoc, mul_sum, ← sum_add_distrib, show Ev ψ m = ψ by simp [Ev]]; congr 1
  --> ⊢ ∑ x ∈ range m, (∑ y ∈ range m, A2 w x y * (ip (Ev ψ x)) (Ev ψ y) + A2 w x m * (ip (Ev ψ x)) ψ + A2 w m x * (ip ψ) (Ev ψ x)) = ∑ x ∈ range m, (… + 2 * (A2 w x m * ga ψ (x / r) (x % r)))
  refine sum_congr rfl fun x h => ?_
  --> x : ℕ;  h : x ∈ range m  ⊢ … + A2 w m x * (ip ψ) (Ev ψ x) = … + …
  rw [Ev, if_pos (mem_range.1 h), add_assoc]; congr 1
  --> ⊢ ∑ y ∈ range m, A2 w x y * (ip (EJ univ (φ (x / r)) (φ (x % r)) ψ)) (Ev ψ y) = …
  · refine sum_congr rfl fun y h => ?_
    --> y : ℕ;  h : y ∈ range m
    --> ⊢ A2 w x y * (ip (EJ univ (φ (x / r)) (φ (x % r)) ψ)) (Ev ψ y) = A2 w x y * (S (x / r) (y / r) * ga ψ (x % r) (y % r) + Ga ψ (x % r) (y / r) (x / r) (y % r))
    rw [Ev, if_pos (mem_range.1 h), EE, S_e]; /-> ⊢ A2 w x y * (S (x / r) (y / r) * γ ψ (φ (x % r)) (φ (y % r)) + Γ ψ (φ (x % r)) (φ (y / r)) (φ (x / r)) (φ (y % r))) = … -/ rfl
  --> ⊢ A2 w x m * (ip (EJ univ (φ (x / r)) (φ (x % r)) ψ)) ψ + A2 w m x * (ip ψ) (EJ univ (φ (x / r)) (φ (x % r)) ψ) = …
  · rw [ip_c _ ψ, A2_c w m, ga, γ]; /-> ⊢ A2 w x m * … + A2 w x m * (ip ψ) (EJ univ (φ (x / r)) (φ (x % r)) ψ) = 2 * (A2 w x m * (ip ψ) (EJ univ (φ (x / r)) (φ (x % r)) ψ)) -/ ring
lemma Om_e (ψ) : ∑ x ∈ range m, ∑ y ∈ range m, Om (tr x y) * Ga ψ (x/r) (x%r) (y/r) (y%r) = 2 * S4 fun a b c d => raw a b c d * Ga ψ a b c d := by
  have e (x y) : Om (tr x y) = raw (x/r) (x%r) (y/r) (y%r) + raw (y/r) (y%r) (x/r) (x%r) := by
    rcases tr_cases x y with k | k <;> simp only [Om, k.1, k.2, add_comm]
  have s (a b c d) : Ga ψ a b c d = Ga ψ c d a b := by
    unfold Ga Γ; refine sum_congr rfl fun i _ => sum_congr rfl fun j h => ?_
    --> i : Fin 18;  x✝ : i ∈ univ;  j : Fin 18;  h : j ∈ univ.erase i
    --> ⊢ (ip ψ) ((((HP.e i) (φ a)) (φ c)) ((((HP.e j) (φ b)) (φ d)) ψ)) = (ip ψ) ((((HP.e i) (φ c)) (φ a)) ((((HP.e j) (φ d)) (φ b)) ψ))
    rw [ip_c, e_adj, e_adj, e_c (ne_of_mem_erase h)]
  have := sum_mm (fun a b c d => raw a b c d * Ga ψ a b c d) fun _ _ => 1
  --> this : ∑ x ∈ range m, ∑ y ∈ range m, 1 * (raw (x / r) (x % r) (y / r) (y % r) * Ga ψ (x / r) (x % r) (y / r) (y % r)) = S4 fun a b c d => 1 * (raw a b c d * Ga ψ a b c d)
  simp only [one_mul] at this
  --> this : ∑ x ∈ range m, ∑ x_1 ∈ range m, raw (x / r) (x % r) (x_1 / r) (x_1 % r) * Ga ψ (x / r) (x % r) (x_1 / r) (x_1 % r) = S4 fun a b c d => raw a b c d * Ga ψ a b c d
  simp only [e, add_mul, sum_add_distrib, ← this, two_mul]; congr 1
  --> ⊢ ∑ x ∈ range m, ∑ x_1 ∈ range m, raw (x_1 / r) (x_1 % r) (x / r) (x % r) * Ga ψ (x / r) (x % r) (x_1 / r) (x_1 % r) = ∑ x ∈ range m, ∑ x_1 ∈ range m, raw (x / r) (x % r) (x_1 / r) (x_1 % r) * Ga ψ (x / r) (x % r) (x_1 / r) (x_1 % r)
  rw [sum_comm]; scongr; /-> x✝³ : ℕ;  x✝² : x✝³ ∈ range m;  x✝¹ : ℕ;  x✝ : x✝¹ ∈ range m  ⊢ raw (x✝³ / r) (x✝³ % r) (x✝¹ / r) (x✝¹ % r) * Ga ψ (x✝¹ / r) (x✝¹ % r) (x✝³ / r) (x✝³ % r) = raw (x✝³ / r) (x✝³ % r) (x✝¹ / r) (x✝¹ % r) * Ga ψ (x✝³ / r) (x✝³ % r) (x✝¹ / r) (x✝¹ % r) -/ rw [s]
lemma conds (F : Facts) {ψ : HN 18} (h : Fermi ψ) : ∑ b ∈ range nm, ip (Θ ψ 1 b) (Θ ψ 1 b) ≤
    S4 (fun a b c d => raw a b c d * Ga ψ a b c d) + S2 (fun a b => k0 a b * ga ψ a b) + c0 * ip ψ ψ := by
  have hS : PS r fun a b => (if a = b then 1 else 0) - ip (φ a) (φ b) := by simp only [S_e]; /-> ⊢ PS r fun a b => (if a = b then 1 else 0) - S a b -/ exact F.2.2.2.2.2.2.2.2.2.2.2.1
  have g0 := (sum_nonneg fun _ _ => ip_pos _).trans_eq (Θ_sq ψ 0)
  --> g0 : 0 ≤ ((S4 fun a b c d => A4 0 a b c d * (S a c * ga ψ b d + Ga ψ b c a d)) + 2 * S2 fun a b => A2 0 (a * r + b) m * ga ψ a b) + A2 0 m m * (ip ψ) ψ
  rw [nm, Θ_sq]
  --> ⊢ ((S4 fun a b c d => A4 1 a b c d * (S a c * ga ψ b d + Ga ψ b c a d)) + 2 * S2 fun a b => A2 1 (a * r + b) m * ga ψ a b) + A2 1 m m * (ip ψ) ψ ≤ …
  have t := A4_pos 2 (fun a b c d => 3 * (S a c * ga ψ b d) - Ga ψ b c a d - 2 * Ga ψ b c d a) (by simp only [← S_e]; /-> ⊢ PS m fun x y => 3 * ((ip (φ (x / r))) (φ (y / r)) * ga ψ (x % r) (y % r)) - Ga ψ (x % r) (y / r) (x / r) (y % r) - 2 * Ga ψ (x % r) (y / r) (y % r) (x / r) -/ exact h.T m (fun x => φ (x/r)) (fun x => φ (x%r)))
  --> t : 0 ≤ S4 fun a b c d => A4 2 a b c d * (3 * (S a c * ga ψ b d) - Ga ψ b c a d - 2 * Ga ψ b c d a)
  have q := A4_pos 3 (fun a b c d => (4*(S a c*S b d) - 2*(S b c*S a d)) * ip ψ ψ - 2*(S a c*ga ψ b d) - 2*(S b d*ga ψ a c) + S b c*ga ψ a d + S a d*ga ψ b c + Ga ψ c d a b)
    (by simp only [← S_e]; exact h.Q m (fun x => φ (x/r)) (fun x => φ (x%r)))
  --> q : 0 ≤ S4 fun a b c d => A4 3 a b c d * ((4 * (S a c * S b d) - 2 * (S b c * S a d)) * (ip ψ) ψ - 2 * (S a c * ga ψ b d) - 2 * (S b d * ga ψ a c) + S b c * ga ψ a d + S a d * ga ψ b c + Ga ψ c d a b)
  have x : 0 ≤ S4 (fun a b c d => (if b = d then XX a c else 0) * Ga ψ a b c d) - S2 (fun a c => (17*XX a c + if a = c then xs else 0) * ga ψ a c) + 18*xs*ip ψ ψ := by
    have x1 := PS.tr F.2.2.2.2.2.2.2.2.2.2.2.2.1.2.1 (fun _ _ => add_comm _ _) (X1 hS ψ)
    --> x1 : 0 ≤ ∑ i ∈ range r, ∑ j ∈ range r, XM 0 i j * ((↑18 - 1) * γ ψ (φ i) (φ j) - ∑ d ∈ range r, Γ ψ (φ i) (φ d) (φ j) (φ d))
    have x2 := PS.tr F.2.2.2.2.2.2.2.2.2.2.2.2.1.2.2 (fun _ _ => add_comm _ _) (X2 hS h)
    --> x2 : 0 ≤ ∑ i ∈ range r, ∑ j ∈ range r, XM 1 i j * (2 * (↑18 * (ip ψ) ψ - ∑ d ∈ range r, γ ψ (φ d) (φ d)) * (ip (φ i)) (φ j) - ((↑18 - 1) * γ ψ (φ i) (φ j) - ∑ d ∈ range r, Γ ψ (φ i) (φ d) (φ j) (φ d)))
    have x4 := mul_le_mul_of_nonneg_left (X3 hS ψ) F.2.2.2.2.2.2.2.2.2.2.2.2.1.1
    --> x4 : x3 * ∑ a ∈ range r, ((↑18 - 1) * γ ψ (φ a) (φ a) - ∑ d ∈ range r, Γ ψ (φ a) (φ d) (φ a) (φ d)) ≤ x3 * ((↑18 - 1) * (↑18 * (ip ψ) ψ - ∑ d ∈ range r, γ ψ (φ d) (φ d)))
    obtain ⟨Y, hY⟩ : ∃ Y : ℕ → ℕ → ℝ, ∀ a c, ∑ d ∈ range r, Ga ψ a d c d = 17 * ga ψ a c - Y a c := ⟨_, fun _ _ => (sub_sub_cancel _ _).symm⟩
    simp only [← ga.eq_1, ← Ga.eq_1, S_e, hY, show ((18:ℕ):ℝ)-1 = 17 by norm_num, sub_sub_cancel, mul_sub (XM _ _ _), mul_left_comm (XM _ _ _) (2*_), sum_sub_distrib, ← mul_sum] at x1 x2 x4
    --> x1 : 0 ≤ ∑ x ∈ range r, ∑ x_1 ∈ range r, XM 0 x x_1 * Y x x_1
    --> x2 : 0 ≤ 2 * (↑18 * (ip ψ) ψ - ∑ x ∈ range r, ga ψ x x) * ∑ i ∈ range r, ∑ i_1 ∈ range r, XM 1 i i_1 * S i i_1 - ∑ x ∈ range r, ∑ x_1 ∈ range r, XM 1 x x_1 * Y x x_1
    --> x4 : x3 * ∑ x ∈ range r, Y x x ≤ x3 * (17 * (↑18 * (ip ψ) ψ - ∑ x ∈ range r, ga ψ x x))
    have e : S4 (fun a b c d => (if b = d then XX a c else 0) * Ga ψ a b c d) - S2 (fun a c => (17*XX a c + if a = c then xs else 0) * ga ψ a c) = S2 fun a c => XM 0 a c * Y a c - XM 1 a c * Y a c - if a = c then x3 * Y a c + xs * ga ψ a c else 0 := by
      rw [s23, S4, ← S2_sub]; refine S2_cg fun a _ c _ => ?_
      --> a : ℕ;  x✝¹ : a < r;  c : ℕ;  x✝ : c < r
      --> ⊢ (S2 fun c_1 d => (if c_1 = d then XX a c else 0) * Ga ψ a c_1 c d) - … = …
      simp [S2, -mem_range, ← mul_sum, hY]; unfold XX; /-> ⊢ (XM 1 a c - XM 0 a c + if a = c then x3 else 0) * (17 * ga ψ a c - Y a c) - (17 * (XM 1 a c - XM 0 a c + if a = c then x3 else 0) + if a = c then xs else 0) * ga ψ a c = … -/ split_ifs <;> ring
    rw [e]; simp [S2, -mem_range, sum_add_distrib, ← mul_sum]; unfold xs; push_cast at x2 x4; linear_combination x1+x2+x4
  have z (a c) (v : ℝ) : (if a%2 = c%2 then S a c * v else 0) = S a c * v := by split_ifs with h; rfl; /-> h : ¬a % 2 = c % 2  ⊢ 0 = S a c * v -/ simp [S, h]
  have e0 : c0 = S4 (fun a b c d => S a c * (S b d * (4*A4 3 a b c d - 2*A4 3 b a c d))) + A2 0 m m + A2 1 m m + 18*xs := by simp only [c0, z, S4, S2]
  have e1 : S2 (fun a b => k0 a b * ga ψ a b) = S4 (fun b d a c => ga ψ b d * (S a c * (A4 0 a b c d + A4 1 a b c d + 3*A4 2 a b c d - 2*(A4 3 a b c d + A4 3 b a d c) + A4 3 b a c d + A4 3 a b d c)))
      + 2 * S2 (fun a b => A2 0 (a*r+b) m * ga ψ a b) + 2 * S2 (fun a b => A2 1 (a*r+b) m * ga ψ a b) - S2 (fun a c => (17*XX a c + if a = c then xs else 0) * ga ψ a c) := by
    simp only [S4, ← S2_mul 2, ← S2_add, ← S2_sub]; refine S2_cg fun b _ d _ => ?_
    --> b : ℕ;  x✝¹ : b < r;  d : ℕ;  x✝ : d < r
    --> ⊢ k0 b d * ga ψ b d = (S2 fun c d_1 => ga ψ b d * (S c d_1 * (A4 0 c b d_1 d + A4 1 c b d_1 d + 3 * A4 2 c b d_1 d - 2 * (A4 3 c b d_1 d + A4 3 b c d d_1) + A4 3 b c d_1 d + A4 3 c b d d_1))) + 2 * (A2 0 (b * r + d) m * ga ψ b d) + 2 * (A2 1 (b * r + d) m * ga ψ b d) - (17 * XX b d + if b = d then xs else 0) * ga ψ b d
    simp only [k0, z, S2, ← mul_sum]; ring
  rw [s23, s12, s34] at e1
  --> e1 : (S2 fun a b => k0 a b * ga ψ a b) = (((S4 fun a b c d => …) + …) + …) - …
  have p1 (f) := (s12 f).trans (s23 _)
  --> p1 : ∀ (f : ℕ → ℕ → ℕ → ℕ → ℝ), S4 f = S4 fun a b c d => f c a b d
  have a1 := p1 fun a b c d => (A4 0 a b c d + A4 1 a b c d - A4 2 a b c d) * Ga ψ b c a d
  --> a1 : (S4 fun a b c d => (A4 0 a b c d + A4 1 a b c d - A4 2 a b c d) * Ga ψ b c a d) = S4 fun a b c d => (A4 0 c a b d + A4 1 c a b d - A4 2 c a b d) * Ga ψ a b c d
  have a2 := (p1 fun a b c d => A4 2 a b c d * Ga ψ b c d a).trans (s34 _)
  --> a2 : (S4 fun a b c d => A4 2 a b c d * Ga ψ b c d a) = S4 fun a b c d => A4 2 d a b c * Ga ψ a b c d
  have a3 := (((p1 fun a b c d => A4 3 a b c d * Ga ψ c d a b).trans (s34 _)).trans (p1 _)).trans (s34 _)
  --> a3 : (S4 fun a b c d => A4 3 a b c d * Ga ψ c d a b) = S4 fun a b c d => A4 3 c d a b * Ga ψ a b c d
  have a4 := s12 fun a b c d => A4 3 a b c d * S b c * (ga ψ a d - 2 * S a d * ip ψ ψ)
  --> a4 : (S4 fun a b c d => A4 3 a b c d * S b c * (ga ψ a d - 2 * S a d * (ip ψ) ψ)) = S4 fun a b c d => A4 3 b a c d * S a c * (ga ψ b d - 2 * S b d * (ip ψ) ψ)
  have a5 := s34 fun a b c d => A4 3 a b c d * S a d * ga ψ b c
  --> a5 : (S4 fun a b c d => A4 3 a b c d * S a d * ga ψ b c) = S4 fun a b c d => A4 3 a b d c * S a c * ga ψ b d
  have a6 := (s12 fun a b c d => A4 3 a b c d * S b d * ga ψ a c).trans (s34 _)
  --> a6 : (S4 fun a b c d => A4 3 a b c d * S b d * ga ψ a c) = S4 fun a b c d => A4 3 b a d c * S a c * ga ψ b d
  have fin {s0 s1 t q x c k R a1 b1 a2 b2 a3 b3 a4 b4 a5 b5 a6 b6 l0 l1 m0 m1 y n : ℝ} (g0 : 0 ≤ s0+l0+m0*n) (ht : 0 ≤ t) (hq : 0 ≤ q) (hx : 0 ≤ x-y+18*xs*n)
      (h1 : a1=b1) (h2 : a2=b2) (h3 : a3=b3) (h4 : a4=b4) (h5 : a5=b5) (h6 : a6=b6)
      (h : s0+s1+t+q+x+b1-2*b2+b3+b4+b5-2*b6 = R+k+n*c+a1-2*a2+a3+a4+a5-2*a6) : s1+l1+m1*n ≤ R+(k+l0+l1-y)+(c+m0+m1+18*xs)*n := by
    linear_combination g0+ht+hq+hx+h+h1-2*h2+h3+h4+h5-2*h6
  have a7 : S4 (fun a b c d => (if b = d then XX a c else 0) * Ga ψ a b c d) = S4 fun a b c d => (if a = c then XX b d else 0) * Ga ψ a b c d := by
    rw [s12, s34]; refine S2_cg fun a _ b _ => S2_cg fun c _ d _ => congrArg _ ?_
    --> a : ℕ;  x✝³ : a < r;  b : ℕ;  x✝² : b < r;  c : ℕ;  x✝¹ : c < r;  d : ℕ;  x✝ : d < r
    --> ⊢ Ga ψ b a d c = Ga ψ a b c d
    unfold Ga Γ; rw [sum_ne]; refine sum_congr rfl fun i _ => sum_congr rfl fun j h => ?_
    --> i : Fin 18;  x✝ : i ∈ univ;  j : Fin 18;  h : j ∈ univ.erase i
    --> ⊢ (ip ψ) ((((e j) (φ b)) (φ d)) ((((e i) (φ a)) (φ c)) ψ)) = (ip ψ) ((((e i) (φ a)) (φ c)) ((((e j) (φ b)) (φ d)) ψ))
    rw [e_c (ne_of_mem_erase h)]
  rw [(show ∀ a b : ℝ, a = b → a = 1/2*(a+b) by intros; linarith) _ _ a7] at x
  --> x : 0 ≤ (1 / 2 * (… + S4 fun a b c d => (if a = c then XX b d else 0) * Ga ψ a b c d) - …) + 18 * xs * (ip ψ) ψ
  have a8 : S4 (fun a b c d => A4 2 d a b c * Ga ψ a b c d) = S4 fun a b c d => A4 2 c b a d * Ga ψ a b c d := by
    rw [s12, s34]; refine S2_cg fun a _ b _ => S2_cg fun c _ d _ => congrArg _ ?_
    --> a : ℕ;  x✝³ : a < r;  b : ℕ;  x✝² : b < r;  c : ℕ;  x✝¹ : c < r;  d : ℕ;  x✝ : d < r
    --> ⊢ Ga ψ b a d c = Ga ψ a b c d
    unfold Ga Γ; rw [sum_ne]; refine sum_congr rfl fun i _ => sum_congr rfl fun j h => ?_
    --> i : Fin 18;  x✝ : i ∈ univ;  j : Fin 18;  h : j ∈ univ.erase i
    --> ⊢ (ip ψ) ((((e j) (φ b)) (φ d)) ((((e i) (φ a)) (φ c)) ψ)) = (ip ψ) ((((e i) (φ a)) (φ c)) ((((e j) (φ b)) (φ d)) ψ))
    rw [e_c (ne_of_mem_erase h)]
  replace a2 := a2.trans ((show ∀ a b : ℝ, a = b → a = 1/2*(a+b) by clear * -; intros; linarith) _ _ a8)
  --> a2 : … = 1 / 2 * ((S4 …) + S4 fun a b c d => A4 2 c b a d * Ga ψ a b c d)
  rw [e0, e1]; refine fin g0 t q x a1 a2 a3 a4 a5 a6 ?_
  simp only [S4, ← S2_mul, ← S2_add, ← S2_sub]; refine S2_cg fun a _ b _ => S2_cg fun c _ d _ => ?_
  --> a : ℕ;  x✝³ : a < r;  b : ℕ;  x✝² : b < r;  c : ℕ;  x✝¹ : c < r;  d : ℕ;  x✝ : d < r  ⊢ (long)
  unfold raw; ring
end HP
end

noncomputable section
namespace HP
open MeasureTheory Finset Function Numerics
set_option maxHeartbeats 600000
set_option autoImplicit false
def Ag (p : ℕ) := AN kap tau (ps p) (pt p)
def EL (u : ℕ) := ∑ e ∈ range (cnt u), WG (el u e)
def atom (t : ℕ) := if t < np then Ag (2*t) else EL (t-np)
def At (s t : ℕ) := Sy s (atom t)
lemma el_p (u e) : 0 < el u e 1 := by simp only [el, one_ne_zero, if_false, one_mul]; split_ifs; /-> h✝ : u < nN  ⊢ 0 < one (2 * u) 1 -/ exacts [ps_pos _, two_p _ _, two_p _ _]
lemma lp_e : Numerics.lp = lp kap tau := rfl
lemma Mo_N (o s c) : Mo o (AN kap tau s c) = AN kap tau s (if o % 2 = 0 then c else mi c) := by unfold Mo; /-> ⊢ (if o % 2 = 0 then AN kap tau s c else M (AN kap tau s c)) = AN kap tau s (if o % 2 = 0 then c else mi c) -/ split_ifs <;> simp [M_AN]
lemma an_e (s d) : an s d = Numerics.lp s d * Numerics.ng s d := by
  simp only [an, Numerics.lp, Numerics.ng, gs, npi, tau4, tau6, div_mul_eq_mul_div _ s d]; /-> ⊢ (kap - -Real.pi / s * (6 * tau + 4 * tau * (-Real.pi * d / s))) * Real.exp (-Real.pi * d / s) / (s * √s) = (kap + tau * (Real.pi / s) * (6 - 4 * (Real.pi / s) * d)) * (Real.exp (-Real.pi * d / s) / (s * √s)) -/ ring
lemma GH_e (o u v) : GH o u v = GG o u v := by
  unfold GH; split_ifs with h; swap; /-> h : ¬(nN ≤ v ∧ v ≤ u ∧ u < nN + nw)  ⊢ GG o u v = GG o u v -/ rfl
  --> h : nN ≤ v ∧ v ≤ u ∧ u < nN + nw  ⊢ GV o (u - nN) (v - nN) = GG o u v
  have a (u i) : el u (2*i+1) 1 = el u (2*i) 1 := by simp [el, two, ps_1]
  have b : cnt u = 2*nV := if_pos (by omega)
  have c : cnt v = 2*nV := if_pos (by omega)
  rw [GV, if_pos (by omega), Nat.add_sub_cancel' h.1, Nat.add_sub_cancel' (by omega), GG, b, c]
  --> ⊢ ∑ i ∈ range nV, ∑ j ∈ range nV, ge4 o u v i j = ∑ e ∈ range (2 * nV), el u e 0 * ∑ f ∈ range (2 * nV), el v f 0 * Numerics.ng (el u e 1 + el v f 1) (Numerics.dm o (el u e 2) (el u e 3) (el u e 4) (el v f 2) (el v f 3) (el v f 4))
  simp only [sum_two, mul_sum, ← sum_add_distrib]; scongr
  --> x✝² : x✝³ ∈ range nV;  x✝ : x✝¹ ∈ range nV  ⊢ (long)
  simp only [ge4, ge2, ge1, a, Numerics.ng, gs, div_mul_eq_mul_div npi]; ring
lemma GE_e (o w) : Numerics.GE o w = ip (atom (ti w)) (Mo o (atom (tj w))) ∨ 2 ≤ o := by
  refine or_iff_not_imp_right.2 fun ho => ?_
  --> ho : ¬2 ≤ o  ⊢ GE o w = (ip (atom (ti w))) (Mo o (atom (tj w)))
  have := tj_le w
  --> this : tj w ≤ ti w
  simp only [Numerics.GE, atom, GH_e]; split_ifs
  --> h✝¹ : ti w < np;  h✝ : tj w < np
  --> ⊢ ann (ps (2 * ti w) + ps (2 * tj w)) (pd (2 * ti w) (2 * tj w + o)) = (ip (Ag (2 * ti w))) (Mo o (Ag (2 * tj w)))
  · obtain rfl | rfl : o = 0 ∨ o = 1 := by omega
    --> ⊢ ann (ps (2 * ti w) + ps (2 * tj w)) (pd (2 * ti w) (2 * tj w + 0)) = (ip (Ag (2 * ti w))) (Mo 0 (Ag (2 * tj w)))
    all_goals simp [Ag, Mo_N, AN_AN (ps_pos _) (ps_pos _), ann, lp_e, ng_e, pd_e, pt_1]
  --> h✝¹ : ti w < np;  h✝ : ¬tj w < np
  --> ⊢ ann (ps (2 * ti w) + ps (2 * tj w)) (pd (2 * ti w) (2 * tj w + o)) = (ip (Ag (2 * ti w))) (Mo o (EL (tj w - np)))
  · omega
  --> h✝¹ : ¬ti w < np;  h✝ : tj w < np
  --> ⊢ «GL» o (ti w - np) (2 * tj w) = (ip (EL (ti w - np))) (Mo o (Ag (2 * tj w)))
  · rw [ip_c]; /-> ⊢ «GL» o (ti w - np) (2 * tj w) = (ip (Mo o (Ag (2 * tj w)))) (EL (ti w - np)) -/ simp only [Numerics.GL, EL, Ag, Mo_N, map_sum, WG, map_smul, AN_N (ps_pos _) (el_p _ _), an_e, dm_e, lp_e, ng_e, smul_eq_mul, pt, add_comm (ps _), norm_sub_rev (ite _ _ _)]
  --> h✝¹ : ¬ti w < np;  h✝ : ¬tj w < np
  --> ⊢ GG o (ti w - np) (tj w - np) = (ip (EL (ti w - np))) (Mo o (EL (tj w - np)))
  · have this (u) : Mo o (EL u) = ∑ e ∈ range (cnt u), Mo o (WG (el u e)) := by unfold Mo EL; /-> ⊢ (if o % 2 = 0 then ∑ e ∈ range (cnt u), WG (el u e) else M (∑ e ∈ range (cnt u), WG (el u e))) = ∑ e ∈ range (cnt u), if o % 2 = 0 then WG (el u e) else M (WG (el u e)) -/ split_ifs <;> simp
    rw [this, EL, map_sum ip, LinearMap.sum_apply]; simp only [Mo_WG]
    --> ⊢ GG o (ti w - np) (tj w - np) = ∑ x ∈ range (cnt (ti w - np)), (ip (WG (el (ti w - np) x))) (∑ x ∈ range (cnt (tj w - np)), el (tj w - np) x 0 • N (el (tj w - np) x 1) (if o % 2 = 0 then !₂[el (tj w - np) x 2, el (tj w - np) x 3, el (tj w - np) x 4] else mi !₂[el (tj w - np) x 2, el (tj w - np) x 3, el (tj w - np) x 4]))
    simp only [GG, WG, map_sum, map_smul, LinearMap.smul_apply, N_ip (el_p _ _) (el_p _ _), dm_e, ng_e, smul_eq_mul, mul_sum]
    all_goals scongr; ring
lemma GA_e (s t u) : GA s t u = ip (At s u) (At s t) := by
  rw [GA, (GE_e 0 _).resolve_right (by omega), (GE_e 1 _).resolve_right (by omega), ← ip_M.same, At, At]
  --> ⊢ (ip ((Sy s) (atom (ti (tr t u))))) ((Sy s) (atom (tj (tr t u)))) = (ip ((Sy s) (atom u))) ((Sy s) (atom t))
  rcases tr_cases t u with h | h <;> rw [h.1, h.2]; /-> h : ti (tr t u) = t ∧ tj (tr t u) = u  ⊢ (ip ((Sy s) (atom t))) ((Sy s) (atom u)) = (ip ((Sy s) (atom u))) ((Sy s) (atom t)) -/ exact ip_c _ _
lemma TA_e (s i j) : TA s i j = ip (Sy s (Ag (2*j))) (Sy s (gg (2*i))) := by
  simp [ip_M.same, TA, Mo, Ag, gg, M_N, AN_N (ps_pos _) (ps_pos _), an_e, lp_e, ng_e, pd_e, pt_1, add_comm (ps (2*j))]
  rw [norm_sub_rev, norm_sub_rev _ (mi _), mi_n]
lemma rep_g (s p) : Rep kap tau (Sy s (gg p)) (Sy s (Ag p)) := by
  simp only [Sy_a, gg, Ag, M_N, M_AN]; /-> ⊢ Rep kap tau (N (ps p) (pt p) + sg s • N (ps p) (mi (pt p))) (AN kap tau (ps p) (pt p) + sg s • AN kap tau (ps p) (mi (pt p))) -/ exact (Rep.N (ps_pos _) ..).add ((Rep.N (ps_pos _) ..).smul _)
lemma aa_c (a b u u' v v') : aa a b u u' v v' = aa a b v v' u u' := by simp only [aa, ip_c u, ip_c (u' _)]
lemma Rep.sym {a b y p z q} (h : Rep a b y p) (k : Rep a b z q) : ip p z = ip q y := by
  obtain ⟨_, c, d⟩ := h; obtain ⟨_, e, f⟩ := k; /-> w✝¹ : Fin 3 → H1;  c : Good y w✝¹;  d : ∀ (w : H1) (w' : Fin 3 → H1), Good w w' → aa a b y w✝¹ w w' = (ip p) w;  w✝ : Fin 3 → H1;  e : Good z w✝;  f : ∀ (w : H1) (w' : Fin 3 → H1), Good w w' → aa a b z w✝ w w' = (ip q) w -/ rw [← d _ _ e, ← f _ _ c, aa_c]
def σ (s j : ℕ) := ∑ e ∈ range (cn s j), sc s j e • At s (st j + e)
def vv (g : ℕ → H1) (s i : ℕ) := ∑ e ∈ range nw, vd s i e • Sy s (g (2*(w0+e)))
def yy (g : ℕ → H1) (s j : ℕ) := ∑ e ∈ range (yn j), yc s j e • Sy s (g (2*yi j e))
lemma rep_v (s i) : Rep kap tau (vv gg s i) (vv Ag s i) := Rep.sum (fun _ => rep_g _ _) _ _
lemma rep_y (s i) : Rep kap tau (yy gg s i) (yy Ag s i) := Rep.sum (fun _ => rep_g _ _) _ _
lemma At_g {u} (h : u < nN) (s) : At s (np+u) = Sy s (gg (2*u)) := by
  unfold At atom EL el; /-> ⊢ (Sy s) (if np + u < np then Ag (2 * (np + u)) else ∑ e ∈ range (cnt (np + u - np)), WG fun k => if np + u - np < nN then one (2 * (np + u - np)) k else if np + u - np < nN + nw then (if k = 0 then vc (e / 2) else 1) * two e (2 * (w0 + (np + u - np - nN))) k else two (2 * fi ((np + u - np - (nN + nw)) / (2 * Numerics.h))) (2 * nG + (np + u - np - (nN + nw)) % (2 * Numerics.h)) k) = (Sy s) (gg (2 * u)) -/ simp [cnt, h, h.not_ge, WG_one]
lemma memo (c : Prop) [Decidable c] (a : ℝ) : (if c then if c then a else 0 else a) = a := by split_ifs <;> rfl
lemma SA_f (s t j) : SA s t j = SAf s t j := memo _ _
lemma RA_f (s t j) : RA s t j = RAf s t j := memo _ _
lemma YA_f (s t j) : YA s t j = YAf s t j := memo _ _
lemma SA_e (s t j) : SA s t j = ip (σ s j) (At s t) := by simp [SA_f, SAf, σ, GA_e]
lemma YA_e (s i j) : YA s i j = ip (yy Ag s j) (Sy s (gg (2*i))) := by simp [YA_f, YAf, yy, TA_e]
lemma PP_e (s j i) : Numerics.PP s j i = ip (yy Ag s j) (vv gg s i) := by simp [Numerics.PP, vv, YA_e]
lemma AM_e (s j i) : AM s j i = ip (vv Ag s j) (vv gg s i) := by simp [AM, VA, vv, TA_e]
lemma onorm_e (s j) : onorm s j = ip (σ s j) (σ s j) := by nth_rw 2 [σ]; /-> ⊢ onorm s j = (ip (σ s j)) (∑ e ∈ range (cn s j), sc s j e • At s (st j + e)) -/ simp [onorm, SA_e]
lemma OO_e (F : Facts) (s j i) : OO s j i = ip (σ s j) (vv gg s i) := by
  simp [OO, vv, SA_e]; refine sum_congr rfl fun e h => ?_
  --> e : ℕ;  h : e ∈ range nw
  --> ⊢ vd s i e * (ip (σ s j)) (At s (np + (w0 + e))) = vd s i e * (ip (σ s j)) ((Sy s) (gg (2 * (w0 + e))))
  rw [At_g (by have := F.2.2.2.2.2.2.2.2.1; have := mem_range.1 h; /-> this✝ : nO + nH ≤ nV ∧ nV ≤ nG ∧ nG + Numerics.h ≤ nN ∧ w0 + nw ≤ nN ∧ 0 < np;  this : e < nw  ⊢ w0 + e < nN -/ omega)]
def Gm (s i j : ℕ) := (ip (yy Ag s i) (yy gg s j) - ∑ k ∈ range nv, Numerics.PP s i k * Numerics.PP s j k)/th + ip (σ s i - yy Ag s i) (σ s j - yy Ag s j)/de
lemma G0_e (F : Facts) (s i j) : G0 s (tr i j) = Gm s i j := by
  have a (j e) : At s (yi j e) = Sy s (Ag (2*yi j e)) := by
    rw [At, atom, if_pos]; have := F.2.2.2.2.2.2.2.2.1; unfold yi; /-> this : nO + nH ≤ nV ∧ nV ≤ nG ∧ nG + h ≤ nN ∧ w0 + nw ≤ nN ∧ 0 < np  ⊢ (if yid j e < np then yid j e else 0) < np -/ split_ifs <;> omega
  have b (t j) : RA s t j = ip (σ s j - yy Ag s j) (At s t) := by simp [RA_f, RAf, SA_e, yy, GA_e, a]
  have c (u) : G0 s u = Gm s (ti u) (tj u) := by
    simp only [G0, Gm, b, YA_e, mul_comm (Numerics.PP s (ti u) _)]
    generalize σ s (ti u) - _ = R; generalize yy Ag s (ti u) = Y
    --> R Y : H1  ⊢ (long)
    simp [yy, σ, a]
  rcases tr_cases i j with h | h <;> rw [c, h.1, h.2]
  --> h : ti (tr i j) = j ∧ tj (tr i j) = i  ⊢ Gm s j i = Gm s i j
  simp only [Gm, (rep_y s i).sym (rep_y s j), ip_c (σ s i - _), mul_comm (Numerics.PP s i _)]
lemma σ_V {j} (h : j < nv) (s) : σ s j = V * vv gg s j := by
  simp only [σ, vv, sc, cn, st, h, if_true, mul_sum]; refine sum_congr rfl fun e he => ?_
  --> e : ℕ;  he : e ∈ range nw
  --> ⊢ (if e < nw then vd s j e else 0) • At s (np + nN + e) = V * vd s j e • (Sy s) (gg (2 * (w0 + e)))
  rw [mem_range] at he
  --> he : e < nw
  rw [if_pos he, mul_smul_comm, mul_comm V, V, (par_GS _ _).Sy, mul_comm (gg _)]
  --> ⊢ vd s j e • At s (np + nN + e) = vd s j e • (Sy (s + 0)) (GS nV vc * gg (2 * (w0 + e)))
  unfold At atom EL el; simp [cnt, he, add_assoc, GS, sum_mul, smul_mul_assoc]
  --> ⊢ vd s j e • ∑ x ∈ range (2 * nV), (Sy s) (WG fun k => if k = 0 then vc (x / 2) * two x (2 * (w0 + e)) k else two x (2 * (w0 + e)) k) = vd s j e • ∑ x ∈ range (2 * nV), vc (x / 2) • (Sy s) (gg x * gg (2 * (w0 + e)))
  congr 1; scongr; rw [← map_smul, ← WG_two]; /-> x✝ : x✝¹ ∈ range (2 * nV)  ⊢ (Sy s) (WG fun k => if k = 0 then vc (x✝¹ / 2) * two x✝¹ (2 * (w0 + e)) k else two x✝¹ (2 * (w0 + e)) k) = (Sy s) (vc (x✝¹ / 2) • WG (two x✝¹ (2 * (w0 + e)))) -/ simp [WG, mul_smul]
lemma σ_φ {j} (h : j < rh) (s) : σ s (nv+j) = φ (2*j+s) ∨ ¬Facts := by
  refine or_iff_not_imp_right.2 fun F => ?_
  --> F : ¬¬Facts  ⊢ σ s (nv + j) = φ (2 * j + s)
  replace F := not_not.1 F
  --> F : Facts
  simp [σ, φ, sc, cn, st, h, j1]; refine sum_congr rfl fun e he => ?_
  --> e : ℕ;  he : e ∈ range (nz (2 * j + s))
  --> ⊢ (if e < nz (2 * j + s) then C (2 * j + s) e • At s (np + nG + e) else 0) = C (2 * j + s) e • (Sy (2 * j + s)) (gg (2 * (nG + e)))
  rw [mem_range] at he
  --> he : e < nz (2 * j + s)
  rw [if_pos he, add_assoc, At_g (by have := F.2.2.2.2.2.2.2.2.1; unfold nz at he; omega), Sy_cg (t := 2*j+s) (by omega)]
lemma σ_c (F : Facts) {k} (h : k < nG) (s) : σ s (j3+k) = Sy s (gg (2*k)) := by
  have : ¬ j3+k < nv ∧ ¬ j3+k < j1 ∧ ¬ j3+k < j2 := by unfold j3 j2 j1; /-> ⊢ ¬nv + rh + rh + no + k < nv ∧ ¬nv + rh + rh + no + k < nv + rh ∧ ¬nv + rh + rh + no + k < nv + rh + rh -/ omega
  simp [σ, sc, cn, st, this]; /-> ⊢ At s (np + k) = (Sy s) (gg (2 * k)) -/ exact At_g (by have := F.2.2.2.2.2.2.2.2.1; omega) s
def FF (b : ℕ) := ∑ i ∈ range nf, FC b i • Sy b (gg (2*fi i))
def zz (q : ℕ) := ∑ b ∈ range nm, ∑ p ∈ range r, LV 1 b (p*r+q) • (FF b * φ p)
lemma σ_z {j s} (hj : j < rh) (hs : s < 2) : σ s (j1+j) = zz (2*j+s) := by
  have a (p) : φ p = ∑ e ∈ range (2*h), CF p e • gg (2*nG+e) := by
    rw [sum_two, φ, ← sum_lt (show nz p ≤ h from min_le_left _ _)]; refine sum_congr rfl fun i _ => ?_
    --> i : ℕ;  x✝ : i ∈ range h
    --> ⊢ (if i < nz p then C p i • (Sy p) (gg (2 * (nG + i))) else 0) = CF p (2 * i) • gg (2 * nG + 2 * i) + CF p (2 * i + 1) • gg (2 * nG + (2 * i + 1))
    have : sg (p*(2*i)) = 1 := by simp [sg, mul_left_comm p]
    simp [CF, odd2, ← add_assoc, ← mul_add 2, gg_1, mul_add p, sg_add, this, Sy_a]; /-> ⊢ (if i < nz p then C p i • gg (2 * (nG + i)) + C p i • sg p • M (gg (2 * (nG + i))) else 0) = (if i < nz p then C p i • gg (2 * (nG + i)) else 0) + if i < nz p then (C p i * sg p) • M (gg (2 * (nG + i))) else 0 -/ split_ifs <;> simp [mul_smul]
  have b : σ s (j1+j) = ∑ i ∈ range nf, ∑ e ∈ range (2*h), (∑ p ∈ range r, Z0 (2*j+s) i p * CF p e) • Sy s (gg (2*fi i) * gg (2*nG+e)) := by
    have : ¬ j1+j < nv ∧ ¬ j1+j < j1 ∧ j1+j < j2 := by unfold j2 j1; /-> ⊢ ¬nv + rh + j < nv ∧ ¬nv + rh + j < nv + rh ∧ nv + rh + j < nv + rh + rh -/ omega
    rw [← sum_dm]; simp only [σ, sc, cn, st, this, if_true, if_false]; refine sum_congr rfl fun e he => ?_
    --> e : ℕ;  he : e ∈ range (nf * (2 * h))
    --> ⊢ (if e < nf * (2 * h) then ∑ p ∈ range r, Z0 (2 * (j1 + j - j1) + s) (e / (2 * h)) p * CF p (e % (2 * h)) else 0) • At s (np + (nN + nw) + e) = (∑ p ∈ range r, Z0 (2 * j + s) (e / (2 * h)) p * CF p (e % (2 * h))) • (Sy s) (gg (2 * fi (e / (2 * h))) * gg (2 * nG + e % (2 * h)))
    rw [if_pos (mem_range.1 he), add_assoc np]
    --> ⊢ (∑ p ∈ range r, …) • At s (np + (nN + nw + e)) = …
    have : ¬ nN+nw+e < nN := by omega
    unfold At atom EL el; simp [cnt, this, WG_two]
  have c (b p) : LV 1 b (p*r+(2*j+s)) • (FF b * φ p) = ∑ i ∈ range nf, (LV 1 b (p*r+(2*j+s)) * FC b i) • Sy s (gg (2*fi i) * φ p) := by
    by_cases k : cls (p*r+(2*j+s)) = b%2
    --> k : cls (p * r + (2 * j + s)) = b % 2
    · simp only [cls, dm (show 2*j+s < r by unfold r; omega)] at k
      --> k : (p + (2 * j + s)) % 2 = b % 2
      simp only [FF, sum_mul, smul_mul_assoc, (par_φ p).Sy, smul_sum, mul_smul, Sy_cg (s := b+p) (t := s) (by omega)]
    --> k : ¬cls (p * r + (2 * j + s)) = b % 2
    · simp [LV, k]
  simp only [b, zz, c]; simp only [a, Z0, mul_sum, sum_mul, sum_smul, smul_sum, map_sum, mul_smul_comm, map_smul, mul_smul]
  --> ⊢ ∑ x ∈ range nf, ∑ x_1 ∈ range (2 * h), ∑ x_2 ∈ range r, ∑ x_3 ∈ range nm, LV 1 x_3 (x_2 * r + (2 * j + s)) • FC x_3 x • CF x_2 x_1 • (Sy s) (gg (2 * fi x) * gg (2 * nG + x_1)) = ∑ x ∈ range nm, ∑ x_1 ∈ range r, ∑ x_2 ∈ range nf, ∑ x_3 ∈ range (2 * h), LV 1 x (x_1 * r + (2 * j + s)) • FC x x_2 • CF x_1 x_3 • (Sy s) (gg (2 * fi x_2) * gg (2 * nG + x_3))
  simp only [sum_comm (s := range (2*h))]; simp only [sum_comm (s := range nf) (t := range r), sum_comm (s := range nf) (t := range nm)]; /-> ⊢ ∑ x ∈ range r, ∑ y ∈ range nm, ∑ x_1 ∈ range nf, ∑ x_2 ∈ range (2 * h), LV 1 y (x * r + (2 * j + s)) • FC y x_1 • CF x x_2 • (Sy s) (gg (2 * fi x_1) * gg (2 * nG + x_2)) = … -/ exact sum_comm
lemma key (F : Facts) {s w w'} (hs : s < 2) (g : Good w w') (o : ∀ i ∈ range nv, ip (vv Ag s i) w = 0) (t : ℕ → ℝ) :
    2 * ∑ j ∈ range ns, t j * ip (σ s j) w ≤ th * aa kap tau w w' w w' + de * ip w w + QF ns (Gm s) t := by
  obtain ⟨k0, t0, t1, d0, _⟩ := F.2.2.2.2.2.2.2.2.2.2.2.2.2.2.2.2.2.2.2.2.1
  --> k0 : 0 ≤ kap;  t0 : 0 ≤ tau;  t1 : 0 < th;  d0 : 0 < de;  right✝ : ∀ k < nG, 0 ≤ cc k
  unfold Gm; simp only [QF_add, QF_div, QF_sub, QF_sum, QF_r, ← bil_sum]
  --> ⊢ … ≤ … + (((ip (∑ i ∈ range ns, t i • yy Ag s i)) (∑ i ∈ range ns, t i • yy gg s i) - ∑ x ∈ range nv, (∑ i ∈ range ns, Numerics.PP s i x * t i) * ∑ i ∈ range ns, Numerics.PP s i x * t i) / th + (ip (∑ i ∈ range ns, t i • (σ s i - yy Ag s i))) (∑ i ∈ range ns, t i • (σ s i - yy Ag s i)) / de)
  have R := Rep.sum (rep_y s) ns t
  --> R : Rep kap tau (∑ i ∈ range ns, t i • yy gg s i) (∑ i ∈ range ns, t i • yy Ag s i)
  have e : ∑ j ∈ range ns, t j * ip (σ s j) w = ip (∑ j ∈ range ns, t j • yy Ag s j) w + ip (∑ j ∈ range ns, t j • (σ s j - yy Ag s j)) w := by simp [mul_sub]
  have f (k) : ∑ j ∈ range ns, Numerics.PP s j k * t j = ip (∑ j ∈ range ns, t j • yy Ag s j) (vv gg s k) := by simp [PP_e, mul_comm]
  simp only [e, f]; clear e f
  --> ⊢ 2 * ((ip (∑ j ∈ range ns, t j • yy Ag s j)) w + (ip (∑ j ∈ range ns, t j • (σ s j - yy Ag s j))) w) ≤ … + ((… - ∑ x ∈ range nv, (ip (∑ j ∈ range ns, t j • yy Ag s j)) (vv gg s x) * (ip (∑ j ∈ range ns, t j • yy Ag s j)) (vv gg s x)) / th + …)
  generalize ∑ j ∈ range ns, t j • yy Ag s j = AY at *
  --> AY : H1;  R : Rep kap tau (∑ i ∈ range ns, t i • yy gg s i) AY
  --> ⊢ 2 * ((ip AY) w + …) ≤ … + (((ip AY) (∑ i ∈ range ns, t i • yy gg s i) - ∑ x ∈ range nv, (ip AY) (vv gg s x) * (ip AY) (vv gg s x)) / th + …)
  generalize ∑ j ∈ range ns, t j • yy gg s j = Y at *
  --> Y : H1;  R : Rep kap tau Y AY  ⊢ … ≤ … + (((ip AY) Y - …) / th + …)
  generalize ∑ j ∈ range ns, t j • (σ s j - yy Ag s j) = Q
  --> Q : H1  ⊢ 2 * ((ip AY) w + (ip Q) w) ≤ … + (… + (ip Q) Q / de)
  let p (k) := ip AY (vv gg s k)
  have R2 := Rep.sum (rep_v s) nv p
  --> R2 : Rep kap tau (∑ i ∈ range nv, p i • vv gg s i) (∑ i ∈ range nv, p i • vv Ag s i)
  have a : 0 ≤ QF nv (fun i j => (if i = j then 1 else 0) - AM s i j) p := (F.2.2.2.2.2.2.2.2.2.2.2.2.2.2.2.2.2.2.2.2.2.1 s hs).1 p
  simp only [QF_sub, QF_d, AM_e, ← bil_sum, pow_two] at a
  --> a : 0 ≤ 1 * ∑ x ∈ range nv, p x * p x - (ip (∑ i ∈ range nv, p i • vv Ag s i)) (∑ i ∈ range nv, p i • vv gg s i)
  have b : ip AY (∑ i ∈ range nv, p i • vv gg s i) = ∑ i ∈ range nv, p i * p i := by simp [p]
  have c : ip (∑ i ∈ range nv, p i • vv Ag s i) w = 0 := by simp +contextual [o]
  rw [← b] at a; erw [← b]; clear b
  --> a : 0 ≤ 1 * (ip AY) (∑ i ∈ range nv, p i • vv gg s i) - …
  --> ⊢ 2 * ((ip AY) w + (ip Q) w) ≤ … + (((ip AY) Y - (ip AY) (∑ i ∈ range nv, p i • vv gg s i)) / th + (ip Q) Q / de)
  generalize ∑ i ∈ range nv, p i • vv Ag s i = AZ at *
  --> AZ : H1;  R2 : Rep kap tau (∑ i ∈ range nv, p i • vv gg s i) AZ
  --> a : 0 ≤ 1 * (ip AY) (∑ i ∈ range nv, p i • vv gg s i) - (ip AZ) (∑ i ∈ range nv, p i • vv gg s i)
  --> c : (ip AZ) w = 0
  generalize ∑ i ∈ range nv, p i • vv gg s i = Z at *
  --> Z : H1;  R2 : Rep kap tau Z AZ;  a : 0 ≤ 1 * (ip AY) Z - (ip AZ) Z
  --> ⊢ 2 * ((ip AY) w + (ip Q) w) ≤ … + (((ip AY) Y - (ip AY) Z) / th + (ip Q) Q / de)
  obtain ⟨D', g2, e⟩ := (R.add (R2.smul (-1))).smul (-1)
  --> D' : Fin 3 → H1;  g2 : Good (-1 • (Y + -1 • Z)) D'
  --> e : ∀ (w : H1) (w' : Fin 3 → H1), Good w w' → aa kap tau (-1 • (Y + -1 • Z)) D' w w' = (ip (-1 • (AY + -1 • AZ))) w
  have e1 := e _ _ g; have e2 := e _ _ g2
  --> e1 : aa kap tau (-1 • (Y + -1 • Z)) D' w w' = (ip (-1 • (AY + -1 • AZ))) w
  --> e2 : aa kap tau (-1 • (Y + -1 • Z)) D' (-1 • (Y + -1 • Z)) D' = (ip (-1 • (AY + -1 • AZ))) (-1 • (Y + -1 • Z))
  have P (D) : 0 ≤ aa kap tau D D' D D' + 2*th*aa kap tau D D' w w' + th^2*aa kap tau w w' w w' := by
    have := add_nonneg (mul_nonneg k0 (ip_pos (D+th•w))) (mul_nonneg t0 (sum_nonneg (s := univ) fun k _ => ip_pos (D' k+th•w' k)))
    --> this : 0 ≤ kap * (ip (D + th • w)) (D + th • w) + tau * ∑ i, (ip (D' i + th • w' i)) (D' i + th • w' i)
    simp [aa, Fin.sum_univ_three, ip_c w D, ip_c (w' _) (D' _)] at this ⊢; linear_combination this
  have P := P ((-1:ℝ) • (Y + (-1:ℝ) • Z)); rw [e1, e2] at P
  --> P : 0 ≤ (ip (-1 • (AY + -1 • AZ))) (-1 • (Y + -1 • Z)) + 2 * th * (ip (-1 • (AY + -1 • AZ))) w + th ^ 2 * aa kap tau w w' w w'
  have P2 := ip_pos (Q - de•w)
  --> P2 : 0 ≤ (ip (Q - de • w)) (Q - de • w)
  simp [c, R2.sym R, ip_c w Q] at P P2
  --> P : 0 ≤ -(ip AY) Z + (ip AY) Y + (-(ip AY) Z + (ip AZ) Z) + -(2 * th * (ip AY) w) + th ^ 2 * aa kap tau w w' w w'
  --> P2 : de * ((ip Q) w - de * (ip w) w) ≤ (ip Q) Q - de * (ip Q) w
  field_simp; /-> ⊢ 2 * ((ip AY) w + (ip Q) w) * th * de ≤ th * de * (th * aa kap tau w w' w w' + de * (ip w) w) + (de * ((ip AY) Y - (ip AY) Z) + th * (ip Q) Q) -/ linear_combination de*P + th*P2 + de*a
def fr (s : ℕ) (u : H1) := ∑ k ∈ range no, ip (σ s (j2+k)) u * ip (σ s (j2+k)) u -
  ∑ b ∈ range rh, (∑ a ∈ range rh, k0 (2*a+s) (2*b+s) * ip (φ (2*a+s)) u + ip (σ s (j1+b)) u) * ip (φ (2*b+s)) u
lemma onePar (F : Facts) {s u u'} (hs : s < 2) (g : Good u u') (p : Par s u) : 0 ≤ aa kap tau u u' u u' + ip (V*u) u + fr s u := by
  obtain ⟨Y, hY⟩ := ex_inv nv (AM s) fun y e => by
    --> y : ℕ → ℝ;  e : ∀ i ∈ range nv, ∑ j ∈ range nv, AM s i j * y j = 0  ⊢ ∑ i ∈ range nv, y i ^ 2 ≤ 0
    have a : 0 ≤ QF nv (fun i j => AM s i j - if i = j then 1/2 else 0) y := (F.2.2.2.2.2.2.2.2.2.2.2.2.2.2.2.2.2.2.2.2.2.1 s hs).2 y
    rw [QF_sub, QF_d, QF_mv, sum_eq_zero fun i h => by rw [e i h, mul_zero]] at a; /-> a : 0 ≤ 0 - 1 / 2 * ∑ i ∈ range nv, y i ^ 2 -/ linarith
  --> Y : ℕ → ℕ → ℝ
  --> hY : ∀ (t : ℕ → ℝ), ∀ i ∈ range nv, ∑ j ∈ range nv, AM s i j * ∑ k ∈ range nv, Y j k * t k = t i
  obtain ⟨ξ, hξ⟩ : ∃ ξ : ℕ → ℝ, ∀ i ∈ range nv, ∑ j ∈ range nv, AM s i j * ξ j = ip (vv Ag s i) u := ⟨_, hY _⟩
  obtain ⟨v', gv, ev⟩ := Rep.sum (rep_v s) nv ξ
  --> v' : Fin 3 → H1;  gv : Good (∑ i ∈ range nv, ξ i • vv gg s i) v'
  --> ev : ∀ (w : H1) (w' : Fin 3 → H1), Good w w' → aa kap tau (∑ i ∈ range nv, ξ i • vv gg s i) v' w w' = (ip (∑ i ∈ range nv, ξ i • vv Ag s i)) w
  have pv : Par s (∑ i ∈ range nv, ξ i • vv gg s i) := Par.sum (fun _ => Par.sum (fun _ => par_Sy _ _) _ _) _ _
  generalize hv : ∑ i ∈ range nv, ξ i • vv gg s i = v at *
  --> v : H1;  hv : ∑ i ∈ range nv, ξ i • vv gg s i = v;  gv : Good v v'
  --> ev : ∀ (w : H1) (w' : Fin 3 → H1), Good w w' → aa kap tau v v' w w' = (ip (∑ i ∈ range nv, ξ i • vv Ag s i)) w
  --> pv : Par s v
  obtain ⟨w, rfl⟩ : ∃ w, u = v + w := ⟨u-v, by abel⟩
  --> ⊢ 0 ≤ aa kap tau (v + w) u' (v + w) u' + (ip (V * (v + w))) (v + w) + fr s (v + w)
  obtain ⟨w', rfl⟩ : ∃ w, u' = v' + w := ⟨u'-v', by abel⟩
  --> ⊢ 0 ≤ aa kap tau (v + w) (v' + w') (v + w) (v' + w') + (ip (V * (v + w))) (v + w) + fr s (v + w)
  have gw : Good w w' := by simpa using g.add (gv.smul (-1))
  have pw : Par s w := by unfold Par at *; /-> pv : M v = sg s • v;  p : M (v + w) = sg s • (v + w)  ⊢ M w = sg s • w -/ simpa [pv] using p
  have o (i) (h : i ∈ range nv) : ip (vv Ag s i) w = 0 := by simpa [← hv, AM_e, mul_comm] using hξ i h
  obtain ⟨Z, hZ⟩ := ex_inv ns (fun i j => Gm s i j + if i = j then 1/10000000000 else 0) fun y e => by
    --> y : ℕ → ℝ
    --> e : ∀ i ∈ range ns, ∑ j ∈ range ns, (Gm s i j + if i = j then 1 / 10000000000 else 0) * y j = 0
    --> ⊢ ∑ i ∈ range ns, y i ^ 2 ≤ 0
    have a := key F hs (gw.smul 0) (by simp) y
    --> a : 2 * ∑ j ∈ range ns, y j * (ip (σ s j)) (0 • w) ≤ th * aa kap tau (0 • w) (0 • w') (0 • w) (0 • w') + de * (ip (0 • w)) (0 • w) + QF ns (Gm s) y
    have b := QF_mv ns (fun i j => Gm s i j + if i = j then 1/10000000000 else 0) y
    --> b : QF ns (fun i j => Gm s i j + if i = j then 1 / 10000000000 else 0) y = ∑ i ∈ range ns, y i * ∑ j ∈ range ns, (Gm s i j + if i = j then 1 / 10000000000 else 0) * y j
    rw [sum_eq_zero fun i h => by rw [e i h, mul_zero], QF_add, QF_d] at b
    --> b : QF ns (Gm s) y + 1 / 10000000000 * ∑ i ∈ range ns, y i ^ 2 = 0
    simp [aa] at a; /-> a : 0 ≤ QF ns (Gm s) y -/ linarith
  --> Z : ℕ → ℕ → ℝ
  --> hZ : ∀ (t : ℕ → ℝ), ∀ i ∈ range ns, ∑ j ∈ range ns, (Gm s i j + if i = j then 1 / 10000000000 else 0) * ∑ k ∈ range ns, Z j k * t k = t i
  obtain ⟨t, ht⟩ : ∃ t : ℕ → ℝ, ∀ i ∈ range ns, ∑ j ∈ range ns, (Gm s i j + if i = j then 1/10000000000 else 0) * t j = ip (σ s i) w := ⟨_, hZ _⟩
  clear hY hZ
  have K := key F hs gw o t
  --> K : 2 * ∑ j ∈ range ns, t j * (ip (σ s j)) w ≤ th * aa kap tau w w' w w' + de * (ip w) w + QF ns (Gm s) t
  have b := QF_mv ns (fun i j => Gm s i j + if i = j then 1/10000000000 else 0) t
  --> b : QF ns (fun i j => Gm s i j + if i = j then 1 / 10000000000 else 0) t = ∑ i ∈ range ns, t i * ∑ j ∈ range ns, (Gm s i j + if i = j then 1 / 10000000000 else 0) * t j
  rw [sum_congr rfl fun i h => by rw [ht i h], QF_add, QF_d] at b
  --> b : QF ns (Gm s) t + 1 / 10000000000 * ∑ i ∈ range ns, t i ^ 2 = ∑ i ∈ range ns, t i * (ip (σ s i)) w
  have t2 : 0 ≤ ∑ i ∈ range ns, t i^2 := by positivity
  obtain ⟨x, x1, x2⟩ : ∃ x : ℕ → ℝ, (∀ i < nv, x i = ξ i) ∧ ∀ i, x (nv+i) = t i := ⟨fun i => if i < nv then ξ i else t (i-nv), by simp +contextual, by simp⟩
  have m1 (j) (h : j < ns) : ∑ i ∈ range (nv+ns), Mm s i j * x i = ip (σ s j) w := by
    rw [← ht j (mem_range.2 h), sum_range_add]; /-> ⊢ ∑ x_1 ∈ range nv, Mm s x_1 j * x x_1 + ∑ x_1 ∈ range ns, Mm s (nv + x_1) j * x (nv + x_1) = ∑ j_1 ∈ range ns, (Gm s j j_1 + if j = j_1 then 1 / 10000000000 else 0) * t j_1 -/ simp [Mm, sum_range, x2, G0_e F]
  have m2 (j) (h : j < ns) : ∑ i ∈ range (nv+ns), Bm s i j * x i = ip (σ s j) (v+w) := by
    rw [map_add, ← ht j (mem_range.2 h), sum_range_add, ← hv]; /-> ⊢ ∑ x_1 ∈ range nv, Bm s x_1 j * x x_1 + ∑ x_1 ∈ range ns, Bm s (nv + x_1) j * x (nv + x_1) = (ip (σ s j)) (∑ i ∈ range nv, ξ i • vv gg s i) + ∑ j_1 ∈ range ns, (Gm s j j_1 + if j = j_1 then 1 / 10000000000 else 0) * t j_1 -/ simp [Bm, Mm, sum_range, x2, x1, G0_e F, OO_e F, mul_comm]
  have jj : ns = j3+nG ∧ j3 = j2+no ∧ j2 = j1+rh ∧ j1 = nv+rh := ⟨rfl, rfl, rfl, rfl⟩
  have Vv (z) : ip (V*v) z = ∑ i ∈ range nv, ξ i * ip (σ s i) z := by simp [← hv, sum_range, σ_V, mul_sum, mul_smul_comm]
  have q0 : QF (nv+ns) (F0 s) x = aa kap tau v v' v v' + ip (V*v) v + 2 * ip (V*v) w + ∑ j ∈ range ns, t j * ip (σ s j) w := by
    rw [QF_mv, sum_range_add]; congr 1
    --> ⊢ ∑ x_1 ∈ range nv, x x_1 * ∑ j ∈ range (nv + ns), F0 s x_1 j * x j = …
    · rw [ev _ _ gv, Vv, Vv, map_sum, LinearMap.sum_apply, mul_sum, ← sum_add_distrib, ← sum_add_distrib]
      --> ⊢ … = ∑ x ∈ range nv, ((ip (ξ x • vv Ag s x)) v + ξ x * (ip (σ s x)) v + 2 * (ξ x * (ip (σ s x)) w))
      refine sum_congr rfl fun i h => ?_
      --> i : ℕ;  h : i ∈ range nv
      --> ⊢ x i * ∑ j ∈ range (nv + ns), F0 s i j * x j = (ip (ξ i • vv Ag s i)) v + ξ i * (ip (σ s i)) v + 2 * (ξ i * (ip (σ s i)) w)
      rw [mem_range] at h
      --> h : i < nv
      rw [← m1 i (by omega), ← hv]; simp only [sum_range_add]
      --> ⊢ x i * (∑ j ∈ range nv, F0 s i j * x j + ∑ x_1 ∈ range ns, F0 s i (nv + x_1) * x (nv + x_1)) = (ip (ξ i • vv Ag s i)) (∑ i ∈ range nv, ξ i • vv gg s i) + ξ i * (ip (σ s i)) (∑ i ∈ range nv, ξ i • vv gg s i) + 2 * (ξ i * (∑ i_1 ∈ range nv, Mm s i_1 i * x i_1 + ∑ x_1 ∈ range ns, Mm s (nv + x_1) i * x (nv + x_1)))
      simp [F0, h, x1, sum_range, AM_e, OO_e F, add_mul, sum_add_distrib, mul_assoc, ← mul_sum, show ∀ j : Fin nv, Mm s j i = 0 by simp [Mm], mul_comm _ (ξ _)]
      --> ⊢ ξ i * (∑ x, ξ ↑x * (ip (vv Ag s i)) (vv gg s ↑x) + ∑ x, ξ ↑x * (ip (σ s i)) (vv gg s ↑x) + 2 * ∑ i_1, Mm s (nv + ↑i_1) i * x (nv + ↑i_1)) = ∑ x, ξ ↑x * (ξ i * (ip (vv Ag s i)) (vv gg s ↑x)) + ξ i * ∑ x, ξ ↑x * (ip (σ s i)) (vv gg s ↑x) + 2 * (ξ i * ∑ i_1, Mm s (nv + ↑i_1) i * x (nv + ↑i_1))
      simp only [mul_left_comm (ξ (Fin.val _)) (ξ i), ← mul_sum]; /-> ⊢ … = ξ i * ∑ i_1, ξ ↑i_1 * (ip (vv Ag s i)) (vv gg s ↑i_1) + … + … -/ ring
    --> ⊢ ∑ x_1 ∈ range ns, x (nv + x_1) * ∑ j ∈ range (nv + ns), F0 s (nv + x_1) j * x j = …
    · refine sum_congr rfl fun i h => ?_
      --> i : ℕ;  h : i ∈ range ns
      --> ⊢ x (nv + i) * ∑ j ∈ range (nv + ns), F0 s (nv + i) j * x j = t i * (ip (σ s i)) w
      simp [F0, x2, m1 i (mem_range.1 h)]
  have P := (show PS _ _ from F.2.2.2.2.2.2.2.2.2.2.2.2.2.2.2.2.2.2.2.2.2.2.1 s hs) x
  --> P : 0 ≤ QF (nv + ns) (fun x y => F0 s x y - (∑ k ∈ range nG, cc k * (Mm s x (j3 + k) * Mm s y (j3 + k))) / 2 - ∑ b ∈ range rh, KB s x b * Bm s y (nv + b) + ∑ k ∈ range no, Bm s x (j2 + k) * Bm s y (j2 + k)) x
  have kb (b) : ∑ i ∈ range (nv+ns), KB s i b * x i = ∑ a ∈ range rh, k0 (2*a+s) (2*b+s) * ∑ i ∈ range (nv+ns), Bm s i (nv+a) * x i + ∑ i ∈ range (nv+ns), Bm s i (j1+b) * x i := by
    simp only [KB, add_mul, sum_mul, mul_assoc, sum_add_distrib, mul_sum]; /-> ⊢ ∑ x_1 ∈ range (nv + ns), ∑ x_2 ∈ range rh, k0 (2 * x_2 + s) (2 * b + s) * (Bm s x_1 (nv + x_2) * x x_1) + ∑ x_1 ∈ range (nv + ns), Bm s x_1 (j1 + b) * x x_1 = ∑ x_1 ∈ range rh, ∑ i ∈ range (nv + ns), k0 (2 * x_1 + s) (2 * b + s) * (Bm s i (nv + x_1) * x i) + ∑ x_1 ∈ range (nv + ns), Bm s x_1 (j1 + b) * x x_1 -/ rw [sum_comm]
  simp only [QF_add, QF_sub, QF_div, QF_sum, QF_mul, QF_r, kb] at P
  have l (k : Fin nG) : j3+k < ns := by omega
  have l2 (k : Fin rh) : nv+k < ns ∧ j1+k < ns := by omega
  have l3 (k : Fin no) : j2+k < ns := by omega
  have A := apriori F gw pw
  --> A : 0 ≤ (ip (V * w)) w + aa kap1 (th1 * tau) w w' w w' + (∑ k ∈ range nG, cc k * ((ip ((Sy s) (gg (2 * k)))) w * (ip ((Sy s) (gg (2 * k)))) w)) / 2
  simp only [fr, sum_range (n := nG), sum_range (n := rh), sum_range (n := no), m1, m2, l, l2, l3, q0, σ_c F (Fin.is_lt _), (σ_φ (Fin.is_lt _) _).resolve_right (not_not.2 F)] at P A ⊢
  --> P : 0 ≤ aa kap tau v v' v v' + (ip (V * v)) v + 2 * (ip (V * v)) w + ∑ j ∈ range ns, t j * (ip (σ s j)) w - (∑ x, cc ↑x * ((ip ((Sy s) (gg (2 * ↑x)))) w * (ip ((Sy s) (gg (2 * ↑x)))) w)) / 2 - ∑ x, (∑ x_1, k0 (2 * ↑x_1 + s) (2 * ↑x + s) * (ip (φ (2 * ↑x_1 + s))) (v + w) + (ip (σ s (j1 + ↑x))) (v + w)) * (ip (φ (2 * ↑x + s))) (v + w) + ∑ x, (ip (σ s (j2 + ↑x))) (v + w) * (ip (σ s (j2 + ↑x))) (v + w)
  --> A : 0 ≤ … + (∑ i, cc ↑i * ((ip ((Sy s) (gg (2 * ↑i)))) w * (ip ((Sy s) (gg (2 * ↑i)))) w)) / 2
  --> ⊢ 0 ≤ … + (∑ i, (ip (σ s (j2 + ↑i))) (v + w) * (ip (σ s (j2 + ↑i))) (v + w) - ∑ i, (∑ i_1, k0 (2 * ↑i_1 + s) (2 * ↑i + s) * (ip (φ (2 * ↑i_1 + s))) (v + w) + (ip (σ s (j1 + ↑i))) (v + w)) * (ip (φ (2 * ↑i + s))) (v + w))
  have z : aa kap tau v v' w w' = 0 := by simp +contextual [ev _ _ gw, o]
  simp only [aa, Fin.sum_univ_three, Pi.add_apply, mul_add V, map_add, LinearMap.add_apply, ip_m V w v, ip_c w v, ip_c (w' _) (v' _), th, de] at z P A K ⊢
  --> z : kap * (ip v) w + tau * ((ip (v' 0)) (w' 0) + (ip (v' 1)) (w' 1) + (ip (v' 2)) (w' 2)) = 0
  --> A : 0 ≤ (ip (V * w)) w + (kap1 * (ip w) w + th1 * tau * ((ip (w' 0)) (w' 0) + (ip (w' 1)) (w' 1) + (ip (w' 2)) (w' 2))) + …
  --> K : … ≤ (1 - th1) * (kap * (ip w) w + tau * ((ip (w' 0)) (w' 0) + (ip (w' 1)) (w' 1) + (ip (w' 2)) (w' 2))) + (kap * th1 - kap1) * (ip w) w + QF ns (Gm s) t
  --> ⊢ (long)
  linear_combination P + A + K + b + t2/10000000000 - 2*z
lemma Good.M {u u'} (g : Good u u') : Good (M u) fun k => (if k = 2 then 1 else -1 : ℝ) • M (u' k) := fun k x => by
  --> ⊢ HasDerivAt (fun t => H.fn (HP.M u) (x + t • ev k)) (H.fn ((fun k => (if k = 2 then 1 else -1) • HP.M (u' k)) k) x) 0
  have := (g k (mi x)).comp_of_eq 0 ((hasDerivAt_id' (0:ℝ)).const_mul (if k = 2 then 1 else -1)) (by simp)
  --> this : HasDerivAt ((fun t => H.fn u (mi x + t • ev k)) ∘ fun y => (if k = 2 then 1 else -1) * y) (H.fn (u' k) (mi x) * ((if k = 2 then 1 else -1) * 1)) 0
  refine (this.congr_deriv (by simp only [H.smul_a, M_a]; ring)).congr_of_eventuallyEq (.of_forall fun t => ?_)
  --> t : ℝ  ⊢ … t = ((fun t => H.fn u (mi x + t • ev k)) ∘ fun y => (if k = 2 then 1 else -1) * y) t
  simp only [M_a, comp]; congr 1; ext j; /-> j : Fin 3  ⊢ (mi (x + t • ev k)).ofLp j = (mi x + ((if k = 2 then 1 else -1) * t) • ev k).ofLp j -/ fin_cases k <;> fin_cases j <;> simp [mi_a, add_comm]
lemma oneBody (F : Facts) {u u'} (g : Good u u') : 0 ≤ aa kap tau u u' u u' + ip (V*u) u + ∑ s ∈ range 2, ∑ k ∈ range no, ip (σ s (j2+k)) u * ip (σ s (j2+k)) u
    - ∑ b ∈ range r, ip (φ b) u * ip (∑ a ∈ range r, k0 a b • φ a + zz b) u := by
  have P (s) (h : s < 2) := onePar F h (g.add (g.M.smul (sg s))) (Sy_a s u ▸ par_Sy s u)
  --> P : ∀ s < 2, 0 ≤ aa kap tau (u + sg s • M u) (u' + sg s • fun k => (if k = 2 then 1 else -1) • M (u' k)) (u + sg s • M u) (u' + sg s • fun k => (if k = 2 then 1 else -1) • M (u' k)) + (ip (V * (u + sg s • M u))) (u + sg s • M u) + fr s (u + sg s • M u)
  have a {s f} (p : Par s f) : ip f (u + sg s • M u) = 2 * ip f u := by
    rw [map_add, map_smul, ← ip_M, p]; simp [← mul_assoc, sg_sq]; /-> ⊢ (ip f) u + (ip f) u = 2 * (ip f) u -/ ring
  have b (s) : fr s (u + sg s • M u) = 4 * fr s u := by
    have p (j) : Par s (σ s j) := Par.sum (fun _ => par_Sy _ _) _ _
    have q (j) : Par s (φ (2*j+s)) := (par_φ _).trans (by rw [sg_cg (t := s) (by omega)])
    simp only [fr, a (p _), a (q _), mul_left_comm (k0 _ _), ← mul_sum _ _ (2:ℝ), mul_sub, mul_sum _ _ (4:ℝ)]
    congr 1 <;> scongr <;> ring
  have c : ∑ s ∈ range 2, ∑ k ∈ range no, ip (σ s (j2+k)) u * ip (σ s (j2+k)) u - ∑ b ∈ range r, ip (φ b) u * ip (∑ a ∈ range r, k0 a b • φ a + zz b) u = fr 0 u + fr 1 u := by
    rw [fr, fr, sub_add_sub_comm, sum_range_succ, sum_range_one]; congr 1
    --> ⊢ … = ∑ b ∈ range rh, (∑ a ∈ range rh, k0 (2 * a + 0) (2 * b + 0) * (ip (φ (2 * a + 0))) u + (ip (σ 0 (j1 + b))) u) * (ip (φ (2 * b + 0))) u + ∑ b ∈ range rh, (∑ a ∈ range rh, k0 (2 * a + 1) (2 * b + 1) * (ip (φ (2 * a + 1))) u + (ip (σ 1 (j1 + b))) u) * (ip (φ (2 * b + 1))) u
    rw [r, sum_two, ← sum_add_distrib]; refine sum_congr rfl fun b h => ?_
    --> b : ℕ;  h : b ∈ range rh
    --> ⊢ (ip (φ (2 * b))) u * (ip (∑ a ∈ range (2 * rh), k0 a (2 * b) • φ a + zz (2 * b))) u + (ip (φ (2 * b + 1))) u * (ip (∑ a ∈ range (2 * rh), k0 a (2 * b + 1) • φ a + zz (2 * b + 1))) u = … + …
    rw [mem_range] at h
    --> h : b < rh
    have k (a : Fin rh) := F.2.2.2.2.2.2.2.2.2.2.2.2.2.1 a a.2 b h
    --> k : ∀ (a : Fin rh), k0 (2 * ↑a) (2 * b + 1) = 0 ∧ k0 (2 * ↑a + 1) (2 * b) = 0
    simp only [sum_two]; simp [σ_z h, sum_range, k]; /-> ⊢ (ip (φ (2 * b))) u * (∑ x, k0 (2 * ↑x) (2 * b) * (ip (φ (2 * ↑x))) u + (ip (zz (2 * b))) u) + (ip (φ (2 * b + 1))) u * (∑ x, k0 (2 * ↑x + 1) (2 * b + 1) * (ip (φ (2 * ↑x + 1))) u + (ip (zz (2 * b + 1))) u) = (∑ i, k0 (2 * ↑i) (2 * b) * (ip (φ (2 * ↑i))) u + (ip (zz (2 * b))) u) * (ip (φ (2 * b))) u + (∑ i, k0 (2 * ↑i + 1) (2 * b + 1) * (ip (φ (2 * ↑i + 1))) u + (ip (zz (2 * b + 1))) u) * (ip (φ (2 * b + 1))) u -/ ring
  have P0 := P 0 (by omega); have P1 := P 1 (by omega)
  --> P0 : 0 ≤ aa kap tau (u + sg 0 • M u) (u' + sg 0 • fun k => (if k = 2 then 1 else -1) • M (u' k)) (u + sg 0 • M u) (u' + sg 0 • fun k => (if k = 2 then 1 else -1) • M (u' k)) + (ip (V * (u + sg 0 • M u))) (u + sg 0 • M u) + fr 0 (u + sg 0 • M u)
  --> P1 : 0 ≤ aa kap tau (u + sg 1 • M u) (u' + sg 1 • fun k => (if k = 2 then 1 else -1) • M (u' k)) (u + sg 1 • M u) (u' + sg 1 • fun k => (if k = 2 then 1 else -1) • M (u' k)) + (ip (V * (u + sg 1 • M u))) (u + sg 1 • M u) + fr 1 (u + sg 1 • M u)
  have d : ip (V * M u) (M u) = ip (V*u) u := by rw [← ip_M, M_mul, V, par_GS]; /-> ⊢ (ip (sg 0 • GS nV vc * M (M u))) u = (ip (GS nV vc * u)) u -/ simp [sg]
  rw [b] at P0 P1; rw [add_sub_assoc, c]
  --> P0 : 0 ≤ … + 4 * fr 0 u;  P1 : 0 ≤ … + 4 * fr 1 u
  --> ⊢ 0 ≤ aa kap tau u u' u u' + (ip (V * u)) u + (fr 0 u + fr 1 u)
  simp [aa, sg, Fin.sum_univ_three, mul_add V, d, ip_M _ _] at P0 P1 ⊢
  --> ⊢ 0 ≤ kap * (ip u) u + tau * ((ip (u' 0)) (u' 0) + (ip (u' 1)) (u' 1) + (ip (u' 2)) (u' 2)) + (ip (V * u)) u + (fr 0 u + fr 1 u)
  linear_combination P0/4 + P1/4
end HP
end

noncomputable section
namespace HP
open MeasureTheory Finset Function Numerics
set_option maxHeartbeats 600000
set_option autoImplicit false
lemma kern (F : Facts) (x : X 18) (a : ℝ) (t : ℕ → ℝ) : a^2 * ∑ i, ∑ j, rf 3 (‖x i - x j‖^2) ≤ 2 * ∑ i, ∑ b ∈ range nm, FF b (x i) * a * t b + 2 * ∑ b ∈ range nm, t b ^ 2 := by
  have kp (l) : 0 < ks l := Real.exp_pos _
  have fp (l i) : 0 < fs l i := by unfold fs; /-> ⊢ 0 < if ks l < ps (2 * fi i) then ps (2 * fi i) - ks l else 1 -/ split_ifs <;> linarith
  let R (l b) := ∑ i ∈ range nf, FL l b i • Sy b (N (fs l i) (pt (2*fi i)))
  have e1 (l b c) : FG l b c = ip (R l b) (R l c) := by simp only [R, bil2, so_e (fp _ _) (fp _ _), FG]
  have e2 (b y) : FF b y = ∑ l ∈ range nl, ip (N (ks l) y) (R l b) := by
    simp [FF, R, FC, sum_mul]; rw [sum_comm]; scongr
    --> x✝² : x✝³ ∈ range nl;  x✝ : x✝¹ ∈ range nf
    --> ⊢ FL x✝³ b x✝¹ * H.fn ((Sy b) (gg (2 * fi x✝¹))) y = FL x✝³ b x✝¹ * (ip (N (ks x✝³) y)) ((Sy b) (N (fs x✝³ x✝¹) (pt (2 * fi x✝¹))))
    unfold FL; split_ifs with h
    --> h : ks x✝³ < ps (2 * fi x✝¹)  ⊢ FLd x✝³ b x✝¹ * H.fn ((Sy b) (gg (2 * fi x✝¹))) y = FLd x✝³ b x✝¹ * …
    · simp [Sy_a, gg, M_N, N_ip (kp _) (fp _ _), N_a (ps_pos _)]; /-> ⊢ ng (ps (2 * fi x✝¹)) (‖y - pt (2 * fi x✝¹)‖ ^ 2) + sg b * ng (ps (2 * fi x✝¹)) (‖y - mi (pt (2 * fi x✝¹))‖ ^ 2) = ng (ks x✝³ + fs x✝³ x✝¹) (‖y - pt (2 * fi x✝¹)‖ ^ 2) + sg b * ng (ks x✝³ + fs x✝³ x✝¹) (‖y - mi (pt (2 * fi x✝¹))‖ ^ 2) ∨ FLd x✝³ b x✝¹ = 0 -/ simp [fs, h]
    --> h : ¬ks x✝³ < ps (2 * fi x✝¹)
    --> ⊢ 0 * H.fn ((Sy b) (gg (2 * fi x✝¹))) y = 0 * (ip (N (ks x✝³) y)) ((Sy b) (N (fs x✝³ x✝¹) (pt (2 * fi x✝¹))))
    · simp
  clear_value R
  have P := (show PS _ _ from F.2.2.2.2.2.1) t
  --> P : 0 ≤ QF nm (fun b c => (if b = c then 2 else 0) - ∑ l ∈ range nl, FG l b c / kc l) t
  simp only [QF_sub, QF_d, QF_sum, QF_div, e1, ← bil_sum] at P
  --> P : 0 ≤ 2 * ∑ i ∈ range nm, t i ^ 2 - ∑ x ∈ range nl, (ip (∑ i ∈ range nm, t i • R x i)) (∑ i ∈ range nm, t i • R x i) / kc x
  have Q : ∀ l ∈ range nl, a^2 * ∑ i, ∑ j, -kc l * ng (ks l + ks l) (‖x i - x j‖^2) ≤ 2 * ∑ i, ∑ b ∈ range nm, ip (N (ks l) (x i)) (R l b) * a * t b + ip (∑ b ∈ range nm, t b • R l b) (∑ b ∈ range nm, t b • R l b) / kc l := fun l h => by
    --> l : ℕ;  h : l ∈ range nl
    --> ⊢ a ^ 2 * ∑ i, ∑ j, -kc l * ng (ks l + ks l) (‖x i - x j‖ ^ 2) ≤ 2 * ∑ i, ∑ b ∈ range nm, (ip (N (ks l) (x i))) (R l b) * a * t b + (ip (∑ b ∈ range nm, t b • R l b)) (∑ b ∈ range nm, t b • R l b) / kc l
    have p := F.2.2.2.2.1 l (mem_range.1 h)
    --> p : 0 < kc l
    have e3 : ∑ i, ∑ j, -kc l * ng (ks l + ks l) (‖x i - x j‖^2) = -kc l * ip (∑ i, N (ks l) (x i)) (∑ i, N (ks l) (x i)) := by
      rw [sum_comm]; /-> ⊢ ∑ y, ∑ x_1, -kc l * ng (ks l + ks l) (‖x x_1 - x y‖ ^ 2) = … -/ simp [N_ip (kp _) (kp _), mul_sum]
    have e4 : ∑ i, ∑ b ∈ range nm, ip (N (ks l) (x i)) (R l b) * a * t b = a * ip (∑ i, N (ks l) (x i)) (∑ b ∈ range nm, t b • R l b) := by
      rw [sum_comm]; simp [mul_sum]; scongr; /-> x✝² : x✝³ ∈ range nm;  x✝¹ : Fin 18;  x✝ : x✝¹ ∈ univ  ⊢ (ip (N (ks l) (x x✝¹))) (R l x✝³) * a * t x✝³ = a * (t x✝³ * (ip (N (ks l) (x x✝¹))) (R l x✝³)) -/ ring
    rw [e3, e4]; generalize ∑ i, N (ks l) (x i) = u; generalize ∑ b ∈ range nm, t b • R l b = v
    --> u v : H1  ⊢ a ^ 2 * (-kc l * (ip u) u) ≤ 2 * (a * (ip u) v) + (ip v) v / kc l
    have := ip_pos ((kc l*a) • u + v); simp [ip_c v u] at this
    --> this : 0 ≤ kc l * a * (kc l * a * (ip u) u + (ip u) v) + (kc l * a * (ip u) v + (ip v) v)
    field_simp; /-> ⊢ -(a ^ 2 * kc l ^ 2 * (ip u) u) ≤ a * kc l * 2 * (ip u) v + (ip v) v -/ linear_combination this
  have Q := sum_le_sum Q
  --> Q : ∑ i ∈ range nl, a ^ 2 * ∑ i_1, ∑ j, -kc i * ng (ks i + ks i) (‖x i_1 - x j‖ ^ 2) ≤ ∑ i ∈ range nl, (2 * ∑ i_1, ∑ b ∈ range nm, (ip (N (ks i) (x i_1))) (R i b) * a * t b + (ip (∑ b ∈ range nm, t b • R i b)) (∑ b ∈ range nm, t b • R i b) / kc i)
  rw [sum_add_distrib, ← mul_sum, ← mul_sum] at Q; simp only [sum_comm (s := range nl)] at Q
  --> Q : a ^ 2 * ∑ x_1, ∑ y, ∑ x_2 ∈ range nl, -kc x_2 * ng (ks x_2 + ks x_2) (‖x x_1 - x y‖ ^ 2) ≤ 2 * ∑ x_1, ∑ y ∈ range nm, ∑ x_2 ∈ range nl, (ip (N (ks x_2) (x x_1))) (R x_2 y) * a * t y + ∑ x ∈ range nl, (ip (∑ b ∈ range nm, t b • R x b)) (∑ b ∈ range nm, t b • R x b) / kc x
  simp only [e2, sum_mul, show ∀ d, rf 3 d = ∑ l ∈ range nl, -kc l * ng (ks l + ks l) d from fun _ => rfl]; /-> ⊢ a ^ 2 * ∑ x_1, ∑ x_2, ∑ l ∈ range nl, -kc l * ng (ks l + ks l) (‖x x_1 - x x_2‖ ^ 2) ≤ 2 * ∑ x_1, ∑ x_2 ∈ range nm, ∑ i ∈ range nl, (ip (N (ks i) (x x_1))) (R i x_2) * a * t x_2 + 2 * ∑ b ∈ range nm, t b ^ 2 -/ linarith
def nuc : Fin 4 → Space := ![!₂[0, 1.3723, 0], !₂[0, -1.3723, 0], !₂[1.4882, 1.6879, 0.9944], !₂[-1.4882, -1.6879, 0.9944]]
def chg : Fin 4 → ℝ := ![8,8,1,1]
def nucs : List (ℝ × Space) := [(8, nuc 0), (8, nuc 1), (1, nuc 2), (1, nuc 3)]
def Vn := V + ∑ b ∈ range nm, LV 1 b m • FF b
lemma Vn_a (F : Facts) (x) : Vn x = -8 * (rf 0 (‖x-nuc 0‖^2) + rf 0 (‖x-nuc 1‖^2)) + -(rf 1 (‖x-nuc 2‖^2) + rf 1 (‖x-nuc 3‖^2)) := by
  have : Vn = ∑ k ∈ range (nO+nH), (if k < nO then -8*nc k else -nc k) • Sy 0 (gg (2*k)) := by
    simp only [Vn, V, GS_e, vc, sub_smul, sum_sub_distrib]; rw [← eq_sub_iff_add_eq]; congr 1
    --> ⊢ ∑ x ∈ range nV, (if x < nO then -8 * nc x else if x < nO + nH then -nc x else 0) • (Sy 0) (gg (2 * x)) = …
    · rw [← sum_lt F.2.2.2.2.2.2.2.2.1.1]; scongr; /-> x✝¹ : ℕ;  x✝ : x✝¹ ∈ range nV  ⊢ (if x✝¹ < nO then -8 * nc x✝¹ else if x✝¹ < nO + nH then -nc x✝¹ else 0) • (Sy 0) (gg (2 * x✝¹)) = if x✝¹ < nO + nH then (if x✝¹ < nO then -8 * nc x✝¹ else -nc x✝¹) • (Sy 0) (gg (2 * x✝¹)) else 0 -/ split_ifs <;> first | omega | simp
    --> ⊢ ∑ x ∈ range nV, (∑ b ∈ range nm, ∑ i ∈ range nf, if fi i = x then LV 1 b m * FC b i else 0) • (Sy 0) (gg (2 * x)) = ∑ b ∈ range nm, LV 1 b m • FF b
    · simp only [sum_smul, FF, smul_sum, sum_comm (s := range nV)]
      --> ⊢ ∑ x ∈ range nm, ∑ y ∈ range nf, ∑ x_1 ∈ range nV, (if fi y = x_1 then LV 1 x m * FC x y else 0) • (Sy 0) (gg (2 * x_1)) = ∑ b ∈ range nm, ∑ x ∈ range nf, LV 1 b m • FC b x • (Sy b) (gg (2 * fi x))
      refine sum_congr rfl fun b hb => sum_congr rfl fun i hi => ?_
      --> b : ℕ;  hb : b ∈ range nm;  i : ℕ;  hi : i ∈ range nf
      --> ⊢ ∑ x ∈ range nV, (if fi i = x then LV 1 b m * FC b i else 0) • (Sy 0) (gg (2 * x)) = LV 1 b m • FC b i • (Sy b) (gg (2 * fi i))
      rcases F.2.2.2.2.2.2.2.1 b (mem_range.1 hb) i (mem_range.1 hi) with h | h <;> simp [h, smul_smul]
      --> h : fi i < nV
      --> ⊢ (LV 1 b m * FC b i) • (Sy 0) (gg (2 * fi i)) = (LV 1 b m * FC b i) • (Sy b) (gg (2 * fi i))
      have c : cls m = 0 := by rw [cls, m, Nat.mul_mod_left]; rcases Nat.eq_zero_or_pos r with h | h; simp [h]; rw [Nat.mul_div_cancel _ h]; /-> h : r > 0  ⊢ (r + 0) % 2 = 0 -/ simp [r]
      by_cases k : 0 = b % 2
      --> k : 0 = b % 2
      · rw [Sy_cg (t := b) (by omega)]
      --> k : ¬0 = b % 2
      · simp [LV, c, k]
  rw [this, sum_range_add, H.add_a]; congr 1 <;>
  simp [sum_range, Sy_a, gg, M_N, N_a (ps_pos _), pt, px, py, pz, hx, hy, hh, sg, mi_a, nuc, rf, rn, rc, rs, ng_e, sum_add_distrib, mul_add 8, mul_assoc, ← mul_sum] <;> ring
lemma ae_ne (i : Fin 18) (f : X 18 → Space) (c : Continuous f) (h : ∀ x y, f (update x i y) = f x) : ∀ᵐ x : X 18, x i ≠ f x := by
  have m : MeasurableSet {x : X 18 | x i = f x} := (isClosed_eq (by fun_prop) c).measurableSet
  rw [ae_iff]; simp only [not_not]
  --> ⊢ volume {a | a i = f a} = 0
  rw [← lintegral_indicator_one m, ← lintegral_zero (μ := (volume : Measure (X 18)))]
  --> ⊢ ∫⁻ (a : X 18), {x | x i = f x}.indicator 1 a ∂volume = ∫⁻ (x : X 18), 0
  refine lintegral_eq_of_lmarginal_eq {i} (measurable_one.indicator m) measurable_const ?_
  --> ⊢ (∫⋯∫⁻_{i}, {x | x i = f x}.indicator 1) = ∫⋯∫⁻_{i}, fun x => 0
  simp only [lmarginal_singleton]; funext x
  --> x : Fin 18 → Space
  --> ⊢ ∫⁻ (xᵢ : Space), {x | x i = f x}.indicator 1 (update x i xᵢ) = ∫⁻ (xᵢ : Space), 0
  refine lintegral_congr_ae ?_
  --> ⊢ (fun xᵢ => {x | x i = f x}.indicator 1 (update x i xᵢ)) =ᵐ[volume] fun xᵢ => 0
  filter_upwards [Measure.ae_ne volume (f x)] with y k
  --> y : Space;  k : y ≠ f x  ⊢ {x | x i = f x}.indicator 1 (update x i y) = 0
  simp [h, k]
lemma limit {ι} [Fintype ι] {I : X 18 → ℝ} (hI : Integrable I) (T : ι → X 18 → Space) (c : ∀ i, Continuous (T i)) (w : ι → X 18 → ℝ) (d : ∀ i, Dec (w i)) (p : ∀ i x, 0 ≤ w i x)
    (B : ι → ℝ) (hB : ∀ i s, 0 < s → ∫ x, (‖T i x‖^2+s)⁻¹ * w i x ≤ B i) (h : ∀ᵐ x, (∀ i, T i x ≠ 0) ∧ 0 ≤ I x + ∑ i, (‖T i x‖^2)⁻¹ * w i x) : 0 ≤ (∫ x, I x) + ∑ i, B i := by
  have D (n : ℕ) (i) := (d i).mul' (pb_inv (s := 1/(n+1)) (by positivity) _ (c i))
  --> D : ∀ (n : ℕ) (i : ι), Dec fun x => (‖T i x‖ ^ 2 + 1 / (↑n + 1))⁻¹ * w i x
  have J (n) := hI.fun_add (Dec.sum univ (D n)).int
  --> J : ∀ (n : ℕ), Integrable (fun i => I i + ∑ i_1, (‖T i_1 i‖ ^ 2 + 1 / (↑n + 1))⁻¹ * w i_1 i) volume
  have L := integral_tendsto_of_tendsto_of_monotone (f := fun n x => min (I x + ∑ i, (‖T i x‖^2+1/(n+1))⁻¹ * w i x) 0) (F := fun _ => 0)
    (fun n => (J n).inf (integrable_zero _ _ _)) (integrable_zero _ _ _) (.of_forall fun x a b l => by dsimp only; gcongr; exact p _ _) (by
    --> ⊢ ∀ᵐ (x : X 18), Filter.Tendsto (fun n => min (I x + ∑ i, (‖T i x‖ ^ 2 + 1 / (↑n + 1))⁻¹ * w i x) 0) Filter.atTop (nhds 0)
    filter_upwards [h] with x h
    --> x : X 18;  h : (∀ (i : ι), T i x ≠ 0) ∧ 0 ≤ I x + ∑ i, (‖T i x‖ ^ 2)⁻¹ * w i x
    have := ((tendsto_finset_sum univ fun i _ => (((tendsto_one_div_add_atTop_nhds_zero_nat (𝕜 := ℝ)).const_add (‖T i x‖^2)).inv₀ (by simpa using h.1 i)).mul_const (w i x)).const_add (I x)).min (tendsto_const_nhds (x := (0:ℝ)))
    --> this : Filter.Tendsto (fun b => min (I x + ∑ c, (‖T c x‖ ^ 2 + 1 / (↑b + 1))⁻¹ * w c x) 0) Filter.atTop (nhds (min (I x + ∑ c, (‖T c x‖ ^ 2 + 0)⁻¹ * w c x) 0))
    simpa only [add_zero, min_eq_right h.2] using this)
  --> L : Filter.Tendsto (fun n => ∫ (x : X 18), min (I x + ∑ i, (‖T i x‖ ^ 2 + 1 / (↑n + 1))⁻¹ * w i x) 0) Filter.atTop (nhds (∫ (x : X 18), 0))
  rw [integral_zero] at L
  --> L : Filter.Tendsto … Filter.atTop (nhds 0)
  refine le_of_tendsto' L fun n => (integral_mono ((J n).inf (integrable_zero _ _ _)) (J n) fun _ => min_le_left _ _).trans ?_
  --> n : ℕ
  --> ⊢ ∫ (x : X 18), I x + ∑ i, (‖T i x‖ ^ 2 + 1 / (↑n + 1))⁻¹ * w i x ≤ (∫ (x : X 18), I x) + ∑ i, B i
  rw [integral_add hI (Dec.sum univ (D n)).int, isum _ (D n)]; gcongr; /-> i : ι;  a✝ : i ∈ univ  ⊢ ∫ (x : X 18), (‖T i x‖ ^ 2 + 1 / (↑n + 1))⁻¹ * w i x ≤ B i -/ exact hB _ _ (by positivity)
lemma II_sl (i : Fin 18) (u : HN 18) (h : ∀ x, 0 ≤ II (sl i x u)) : 0 ≤ II u := by
  simp only [II_a, sl_a] at *; /-> h : ∀ (x : X 18), 0 ≤ ∫ (x_1 : Space), H.fn u (update x i x_1)  ⊢ 0 ≤ ∫ (x : X 18), H.fn u x -/ exact slice0 i u.dec.int h
def Lo (ψ : HN 18) (D : Fin 18 → Fin 3 → HN 18) (Z : Fin 18 → Fin 18 → HN 18) : HN 18 :=
  ∑ i, ((1/2:ℝ) • ∑ k, D i k * D i k + mu i Vn ψ * ψ - ∑ b ∈ range nm, mu i (FF b) ψ * Θ ψ 1 b) + (1/2:ℝ) • ∑ i, ∑ j ∈ univ.erase i, Z i j
    - ∑ b ∈ range nm, Θ ψ 1 b * Θ ψ 1 b + (9*rf 3 0 - 153*Del - 18*(16*cinf 0+2*cinf 1)) • (ψ*ψ)
lemma Lo_ge (F : Facts) {ψ : HN 18} (h : Fermi ψ) {D : Fin 18 → Fin 3 → HN 18} (g : ∀ i x, Good (sl i x ψ) fun k => sl i x (D i k)) {Z : Fin 18 → Fin 18 → HN 18}
    (hZ : ∀ i j, i ≠ j → ∑ k ∈ range m, ∑ l ∈ range m, Om (tr k l) * ip ψ (e i (φ (k/r)) (φ (l/r)) (e j (φ (k%r)) (φ (l%r)) ψ)) ≤ II (Z i j)) :
    E0 * ip ψ ψ + 72 * eps * ∑ i, ∑ k, ip (D i k) (D i k) ≤ II (Lo ψ D Z) := by
  have a := sum_le_sum (s := univ) fun i _ => sum_le_sum (s := univ.erase i) fun j h => hZ i j (ne_of_mem_erase h).symm
  --> a : ∑ i, ∑ i_1 ∈ univ.erase i, ∑ k ∈ range m, ∑ l ∈ range m, Om (tr k l) * (ip ψ) ((((e i) (φ (k / r))) (φ (l / r))) ((((e i_1) (φ (k % r))) (φ (l % r))) ψ)) ≤ ∑ i, ∑ i_1 ∈ univ.erase i, II (Z i i_1)
  have b := Om_e ψ
  --> b : ∑ x ∈ range m, ∑ y ∈ range m, Om (tr x y) * Ga ψ (x / r) (x % r) (y / r) (y % r) = 2 * S4 fun a b c d => raw a b c d * Ga ψ a b c d
  conv_lhs at b => simp only [Ga, Γ, mul_sum, sum_comm (s := range m) (t := (_ : Finset (Fin 18)))]
  --> b : ∑ x, ∑ y ∈ univ.erase x, ∑ x_1 ∈ range m, ∑ x_2 ∈ range m, Om (tr x_1 x_2) * (ip ψ) ((((e x) (φ (x_1 / r))) (φ (x_2 / r))) ((((e y) (φ (x_1 % r))) (φ (x_2 % r))) ψ)) = …
  have c := conds F h
  --> c : ∑ b ∈ range nm, (ip (Θ ψ 1 b)) (Θ ψ 1 b) ≤ ((S4 fun a b c d => raw a b c d * Ga ψ a b c d) + S2 fun a b => k0 a b * ga ψ a b) + c0 * (ip ψ) ψ
  have d := sum_le_sum (s := range 2) fun s _ => sum_le_sum (s := range no) fun k _ => h.pauli (σ s (j2+k))
  --> d : ∑ i ∈ range 2, ∑ i_1 ∈ range no, γ ψ (σ i (j2 + i_1)) (σ i (j2 + i_1)) ≤ ∑ i ∈ range 2, ∑ i_1 ∈ range no, 2 * (ip (σ i (j2 + i_1))) (σ i (j2 + i_1)) * (ip ψ) ψ
  simp only [← onorm_e, ← sum_mul, ← mul_sum] at d
  --> d : … ≤ (2 * ∑ i ∈ range 2, ∑ i_1 ∈ range no, onorm i (j2 + i_1)) * (ip ψ) ψ
  have o (i) : 0 ≤ kap * ip ψ ψ + tau * ∑ k, ip (D i k) (D i k) + ip (mu i Vn ψ) ψ - ∑ b ∈ range nm, ip (mu i (FF b) ψ) (Θ ψ 1 b)
      + ∑ s ∈ range 2, ∑ k ∈ range no, ip ψ (e i (σ s (j2+k)) (σ s (j2+k)) ψ) - ∑ a ∈ range r, ∑ b ∈ range r, k0 a b * ip ψ (e i (φ a) (φ b) ψ) := by
    have := II_sl i (kap • (ψ*ψ) + tau • ∑ k, D i k * D i k + mu i V ψ * ψ + ∑ s ∈ range 2, ∑ k ∈ range no, e i (σ s (j2+k)) (σ s (j2+k)) ψ * ψ
      - ∑ b ∈ range r, e i (∑ a ∈ range r, k0 a b • φ a + zz b) (φ b) ψ * ψ) fun x => by
      --> x : X 18
      --> ⊢ 0 ≤ II ((sl i x) (kap • (ψ * ψ) + tau • ∑ k, D i k * D i k + mu i V ψ * ψ + ∑ s ∈ range 2, ∑ k ∈ range no, … ψ * ψ - ∑ b ∈ range r, (((e i) (∑ a ∈ range r, k0 a b • φ a + zz b)) (φ b)) ψ * ψ))
      simpa only [map_add (sl i x), map_sub, map_sum (sl i x), map_smul, map_add II, map_sum II, sl_mul, sl_mu, sl_e, ← ip_I, LinearMap.smul_apply, smul_eq_mul, aa] using oneBody F (g i x)
    --> this : 0 ≤ II (kap • (ψ * ψ) + tau • ∑ k, D i k * D i k + mu i V ψ * ψ + ∑ s ∈ range 2, ∑ k ∈ range no, (((e i) (σ s (j2 + k))) (σ s (j2 + k))) ψ * ψ - ∑ b ∈ range r, (((e i) (∑ a ∈ range r, k0 a b • φ a + zz b)) (φ b)) ψ * ψ)
    have e1 : mu i Vn ψ = mu i V ψ + ∑ b ∈ range nm, LV 1 b m • mu i (FF b) ψ := by ext; /-> x✝ : X 18  ⊢ H.fn (mu i Vn ψ) x✝ = H.fn (mu i V ψ + ∑ b ∈ range nm, LV 1 b m • mu i (FF b) ψ) x✝ -/ simp [Vn, add_mul, sum_mul, mul_assoc]
    have e2 : ∑ b ∈ range nm, ip (mu i (FF b) ψ) (Θ ψ 1 b) = ∑ q ∈ range r, ip ψ (e i (zz q) (φ q) ψ) + ∑ b ∈ range nm, LV 1 b m * ip (mu i (FF b) ψ) ψ := by
      simp only [Θ_e, map_add, map_smul, sum_add_distrib, smul_eq_mul]
      --> ⊢ ∑ x ∈ range nm, (ip (mu i (FF x) ψ)) (∑ p ∈ range r, ∑ q ∈ range r, LV 1 x (p * r + q) • EJ univ (φ p) (φ q) ψ) + ∑ x ∈ range nm, LV 1 x m * (ip (mu i (FF x) ψ)) ψ = … + ∑ x ∈ range nm, LV 1 x m * (ip (mu i (FF x) ψ)) ψ
      rw [sum_congr rfl fun b hb => comm_id ψ (FF b) r φ _ (F.2.2.2.2.2.2.1 b (mem_range.1 hb)) i]
      --> ⊢ ∑ b ∈ range nm, ∑ p ∈ range r, ∑ q ∈ range r, LV 1 b (p * r + q) * (ip ψ) ((((e i) (FF b * φ p)) (φ q)) ψ) + … = …
      simp [zz, sum_comm (s := range nm)]; /-> ⊢ ∑ x ∈ range r, ∑ y ∈ range r, ∑ x_1 ∈ range nm, LV 1 x_1 (x * r + y) * (ip ψ) ((((e i) (FF x_1 * φ x)) (φ y)) ψ) = ∑ x ∈ range r, ∑ x_1 ∈ range r, ∑ x_2 ∈ range nm, LV 1 x_2 (x_1 * r + x) * (ip ψ) ((((e i) (FF x_2 * φ x_1)) (φ x)) ψ) -/ exact sum_comm
    rw [e1, e2, sum_comm (s := range r)]
    --> ⊢ 0 ≤ … + (ip (mu i V ψ + ∑ b ∈ range nm, LV 1 b m • mu i (FF b) ψ)) ψ - (∑ q ∈ range r, (ip ψ) ((((e i) (zz q)) (φ q)) ψ) + ∑ b ∈ range nm, LV 1 b m * (ip (mu i (FF b) ψ)) ψ) + … - ∑ y ∈ range r, ∑ x ∈ range r, k0 x y * (ip ψ) ((((e i) (φ x)) (φ y)) ψ)
    simp only [map_add, map_sub, map_sum, map_smul, ← ip_I, LinearMap.add_apply, LinearMap.sum_apply, LinearMap.smul_apply, smul_eq_mul, sum_add_distrib, ip_c (e _ _ _ _)] at this ⊢
    --> this : 0 ≤ kap * (ip ψ) ψ + tau * ∑ x, (ip (D i x)) (D i x) + (ip (mu i V ψ)) ψ + ∑ x ∈ range 2, ∑ x_1 ∈ range no, (ip ψ) ((((e i) (σ x (j2 + x_1))) (σ x (j2 + x_1))) ψ) - (∑ x ∈ range r, ∑ x_1 ∈ range r, k0 x_1 x * (ip ψ) ((((e i) (φ x_1)) (φ x)) ψ) + ∑ x ∈ range r, (ip ψ) ((((e i) (zz x)) (φ x)) ψ))
    --> ⊢ 0 ≤ … + ((ip (mu i V ψ)) ψ + ∑ x ∈ range nm, LV 1 x m * (ip (mu i (FF x) ψ)) ψ) - (… + ∑ x ∈ range nm, LV 1 x m * (ip (mu i (FF x) ψ)) ψ) + … - …
    linarith
  have o := sum_nonneg (s := univ) fun i _ => o i
  --> o : 0 ≤ ∑ i, (… - …)
  simp only [sum_add_distrib, sum_sub_distrib, sum_comm (s := (univ : Finset (Fin 18))) (t := range _), ← mul_sum, sum_const, card_univ, Fintype.card_fin, nsmul_eq_mul, tau] at o
  --> o : 0 ≤ kap * (↑18 * (ip ψ) ψ) + (1 / 2 - 72 * eps) * ∑ i, ∑ k, (ip (D i k)) (D i k) + ∑ x, (ip (mu x Vn ψ)) ψ - ∑ y ∈ range nm, ∑ x, (ip (mu x (FF y) ψ)) (Θ ψ 1 y) + ∑ x ∈ range 2, ∑ y ∈ range no, ∑ x_1, (ip ψ) ((((e x_1) (σ x (j2 + y))) (σ x (j2 + y))) ψ) - ∑ x ∈ range r, ∑ x_1 ∈ range r, k0 x x_1 * ∑ i, (ip ψ) ((((e i) (φ x)) (φ x_1)) ψ)
  simp only [S2, ga, γ, EJ, map_sum] at c d
  --> c : … ≤ … + ∑ x ∈ range r, ∑ x_1 ∈ range r, k0 x x_1 * ∑ x_2, (ip ψ) ((((e x_2) (φ x)) (φ x_1)) ψ) + c0 * (ip ψ) ψ
  --> d : ∑ x ∈ range 2, ∑ i ∈ range no, ∑ x_1, (ip ψ) ((((e x_1) (σ x (j2 + i))) (σ x (j2 + i))) ψ) ≤ …
  simp only [Lo, map_add, map_sub, map_sum, map_smul, ← ip_I, smul_eq_mul, sum_add_distrib, sum_sub_distrib, ← mul_sum, E0, sum_comm (t := range nm)]
  push_cast at o; /-> o : 0 ≤ kap * (18 * (ip ψ) ψ) + … + ∑ x, (ip (mu x Vn ψ)) ψ - … + … - …  ⊢ (long) -/ linear_combination o + c + d + a/2 - b/2
lemma pair_sum (f : Fin 18 → Fin 18 → ℝ) (h : ∀ i j, f i j = f j i) : ∑ i, ∑ j ∈ univ.erase i, f i j = 2 * ∑ i, ∑ j ∈ Iio i, f i j := …  -- left out, as it's much like another proof
lemma energy (F : Facts) : EnergyAtLeast 18 9 nucs E0 := by
  intro f cd cs an
  --> f : (Fin 18 → Space) → ℝ;  cd : ContDiff ℝ (↑⊤) f;  cs : HasCompactSupport f
  --> an : ∀ (i j : Fin 18), i ≠ j → (↑i < 9 ↔ ↑j < 9) → ∀ (x : Fin 18 → Space), f (x ∘ ⇑(Equiv.swap i j)) = -f x
  --> ⊢ E0 * ∫ (x : Fin 18 → Space), f x ^ 2 ≤ ∫ (x : Fin 18 → Space), kinetic f x + potential nucs x * f x ^ 2
  by_cases hI : Integrable fun x => kinetic f x + potential nucs x * f x^2; swap
  --> hI : ¬Integrable (fun x => kinetic f x + potential nucs x * f x ^ 2) volume
  · rw [integral_undef hI]; /-> ⊢ E0 * ∫ (x : Fin 18 → Space), f x ^ 2 ≤ 0 -/ exact mul_nonpos_of_nonpos_of_nonneg F.2.2.2.2.2.2.2.2.2.2.2.2.2.2.2.2.2.2.2.2.2.2.2.1.1 (by positivity)
  --> hI : Integrable (fun x => kinetic f x + potential nucs x * f x ^ 2) volume
  obtain ⟨ψ, rfl⟩ : ∃ ψ : HN 18, H.fn ψ = f := ⟨.mk _ (dec_cs cd.continuous cs), by ext; /-> x✝ : X 18  ⊢ (H.mk f ⋯).fn x✝ = f x✝ -/ simp⟩
  --> ⊢ E0 * ∫ (x : Fin 18 → Space), H.fn ψ x ^ 2 ≤ ∫ (x : Fin 18 → Space), kinetic (H.fn ψ) x + potential nucs x * H.fn ψ x ^ 2
  obtain ⟨D, hD⟩ : ∃ D : Fin 18 → Fin 3 → HN 18, ∀ i k x, fderiv ℝ ψ x (Pi.single i (EuclideanSpace.single k 1)) = D i k x :=
    ⟨fun i k => .mk _ (dec_cs ((cd.continuous_fderiv (by simp)).clm_apply continuous_const) (cs.fderiv_apply ℝ (Pi.single i (ev k)))), by simp⟩
  have fe : Fermi ψ := by
    refine ⟨univ.filter fun i => i.val < 9, ?_, ?_⟩ <;> intro i hi j hj ne <;> simp at hi hj <;> ext x <;> simp [P_a, an i j ne (by omega)]
  have g (i x) : Good (sl i x ψ) fun k => sl i x (D i k) := fun k y => by
    --> i : Fin 18;  x : X 18;  k : Fin 3;  y : Space
    --> ⊢ HasDerivAt (fun t => H.fn ((sl i x) ψ) (y + t • ev k)) (H.fn ((fun k => (sl i x) (D i k)) k) y) 0
    simp only [sl_a, ← hD]
    --> ⊢ HasDerivAt (fun t => H.fn ψ (update x i (y + t • ev k))) ((fderiv ℝ (H.fn ψ) (update x i y)) (Pi.single i (EuclideanSpace.single k 1))) 0
    refine HasDerivAt.congr_of_eventuallyEq ((cd.differentiable (by simp) (update x i y)).hasFDerivAt.hasLineDerivAt (Pi.single i (ev k))) (.of_forall fun t => congrArg ψ ?_)
    --> t : ℝ  ⊢ update x i (y + t • ev k) = update x i y + t • Pi.single i (ev k)
    funext j; /-> j : Fin 18  ⊢ update x i (y + t • ev k) j = (update x i y + t • Pi.single i (ev k)) j -/ by_cases e : j = i <;> simp [e]
  choose! Z Z1 Z2 using fun (i j : Fin 18) (h : i ≠ j) => bazley h ψ (fun k => φ (k/r)) (fun k => φ (k%r)) uk (pb_uk _ _ (by fun_prop) (by fun_prop)) (U_e ▸ baz F)
  --> Z : Fin 18 → Fin 18 → HN 18
  --> Z1 : ∀ (i j : Fin 18), i ≠ j → ∀ (x : X 18) (w : ℝ), 0 < uk (x i) (x j) → 1 ≤ uk (x i) (x j) * w → H.fn (Z i j) x ≤ w * H.fn ψ x ^ 2
  --> Z2 : ∀ (i j : Fin 18), i ≠ j → ∑ k ∈ range m, ∑ l ∈ range m, Om (tr k l) * (ip ψ) ((((e i) (φ (k / r))) (φ (l / r))) ((((e j) (φ (k % r))) (φ (l % r))) ψ)) ≤ II (Z i j)
  have L := Lo_ge F fe g Z2
  --> L : E0 * (ip ψ) ψ + 72 * eps * ∑ i, ∑ k, (ip (D i k)) (D i k) ≤ II (Lo ψ D Z)
  have cp (n) : 0 ≤ eps * chg n := mul_nonneg F.1.le (by fin_cases n <;> simp [chg])
  have := limit (ι := Fin 18 × Fin 4) (hI.sub (Lo ψ D Z).dec.int) (fun i x => x i.1 - nuc i.2) (by fun_prop) (fun i x => eps * chg i.2 * ψ x^2) (fun _ => by dec)
    (fun _ _ => mul_nonneg (cp _) (sq_nonneg _)) (fun i => eps * chg i.2 * (4 * ∑ k, ip (D i.1 k) (D i.1 k))) ?_ ?_
  --> this : 0 ≤ (∫ (x : X 18), ((fun x => kinetic (H.fn ψ) x + potential nucs x * H.fn ψ x ^ 2) - fun x => H.fn (Lo ψ D Z) x) x) + ∑ i, eps * chg i.2 * (4 * ∑ k, (ip (D i.1 k)) (D i.1 k))
  · rw [integral_sub' hI (H.dec _).int, ← II_a, Fintype.sum_prod_type] at this
    --> this : 0 ≤ (∫ (a : Fin 18 → Space), kinetic (H.fn ψ) a + potential nucs a * H.fn ψ a ^ 2) - II (Lo ψ D Z) + ∑ x, ∑ y, eps * chg (x, y).2 * (4 * ∑ k, (ip (D (x, y).1 k)) (D (x, y).1 k))
    simp only [← sum_mul, ← mul_sum, show ∑ n, chg n = 18 by simp [chg, Fin.sum_univ_four]; norm_num] at this
    --> this : 0 ≤ … + eps * 18 * (4 * ∑ i, ∑ x, (ip (D i x)) (D i x))
    rw [show ∫ x, ψ x^2 = ip ψ ψ by simp only [ip_a, pow_two]]; /-> ⊢ E0 * (ip ψ) ψ ≤ ∫ (x : Fin 18 → Space), kinetic (H.fn ψ) x + potential nucs x * H.fn ψ x ^ 2 -/ linear_combination this + L
  --> ⊢ ∀ (i : Fin 18 × Fin 4) (s : ℝ), 0 < s → ∫ (x : X 18), (‖x i.1 - nuc i.2‖ ^ 2 + s)⁻¹ * (eps * chg i.2 * H.fn ψ x ^ 2) ≤ eps * chg i.2 * (4 * ∑ k, (ip (D i.1 k)) (D i.1 k))
  · rintro ⟨i, n⟩ s hs
    --> i : Fin 18;  n : Fin 4;  s : ℝ;  hs : 0 < s
    --> ⊢ ∫ (x : X 18), (‖x (i, n).1 - nuc (i, n).2‖ ^ 2 + s)⁻¹ * (eps * chg (i, n).2 * H.fn ψ x ^ 2) ≤ eps * chg (i, n).2 * (4 * ∑ k, (ip (D (i, n).1 k)) (D (i, n).1 k))
    simp only [mul_left_comm _⁻¹, integral_const_mul]; refine mul_le_mul_of_nonneg_left ?_ (cp n)
    --> ⊢ ∫ (a : X 18), (‖a i - nuc n‖ ^ 2 + s)⁻¹ * H.fn ψ a ^ 2 ≤ 4 * ∑ x, (ip (D i x)) (D i x)
    have p := pb_inv hs (fun x : X 18 => x i - nuc n) (by fun_prop)
    --> p : PB fun x => (‖x i - nuc n‖ ^ 2 + s)⁻¹
    refine (slice_le i (G := fun x => 4 * ∑ k, D i k x^2) (by dec) (by dec) fun x => by simpa using hardy (g i x) hs (nuc n)).trans_eq ?_
    --> ⊢ ∫ (x : Fin 18 → Space), 4 * ∑ k, H.fn (D i k) x ^ 2 = 4 * ∑ x, (ip (D i x)) (D i x)
    ilin; /-> ⊢ 4 * ∑ i_1, ∫ (x : Fin 18 → Space), H.fn (D i i_1) x ^ 2 = 4 * ∑ x, (ip (D i x)) (D i x) -/ simp only [ip_a, pow_two]
  --> ⊢ ∀ᵐ (x : X 18), (∀ (i : Fin 18 × Fin 4), x i.1 - nuc i.2 ≠ 0) ∧ 0 ≤ ((fun x => …) - fun x => H.fn (Lo ψ D Z) x) x + ∑ i, (‖x i.1 - nuc i.2‖ ^ 2)⁻¹ * (eps * chg i.2 * H.fn ψ x ^ 2)
  have a : ∀ᵐ x : X 18, ∀ i n, x i ≠ nuc n := by simp only [ae_all_iff]; /-> ⊢ ∀ (i : Fin 18) (i_1 : Fin 4), ∀ᵐ (a : X 18), a i ≠ nuc i_1 -/ exact fun i n => ae_ne i _ (by fun_prop) (by simp)
  have b : ∀ᵐ x : X 18, ∀ i j, j ≠ i → x i ≠ x j := by simp only [ae_all_iff]; /-> ⊢ ∀ (i i_1 : Fin 18), i_1 ≠ i → ∀ᵐ (a : X 18), a i ≠ a i_1 -/ exact fun i j h => ae_ne i _ (by fun_prop) (by simp [h])
  filter_upwards [a, b] with x a b
  --> x : X 18;  a : ∀ (i : Fin 18) (n : Fin 4), x i ≠ nuc n;  b : ∀ (i j : Fin 18), j ≠ i → x i ≠ x j
  refine ⟨fun _ => sub_ne_zero.2 (a _ _), ?_⟩
  --> ⊢ 0 ≤ ((fun x => kinetic (H.fn ψ) x + potential nucs x * H.fn ψ x ^ 2) - fun x => H.fn (Lo ψ D Z) x) x + ∑ i, (‖x i.1 - nuc i.2‖ ^ 2)⁻¹ * (eps * chg i.2 * H.fn ψ x ^ 2)
  have K := kern F x (ψ x) fun b => Θ ψ 1 b x
  --> K : H.fn ψ x ^ 2 * ∑ i, ∑ j, rf 3 (‖x i - x j‖ ^ 2) ≤ 2 * ∑ i, ∑ b ∈ range nm, H.fn (FF b) (x i) * H.fn ψ x * H.fn (Θ ψ 1 b) x + 2 * ∑ b ∈ range nm, H.fn (Θ ψ 1 b) x ^ 2
  have B := sum_le_sum (s := univ) fun i _ => sum_le_sum (s := univ.erase i) fun j h =>
    have e := ee_le F (norm_sub_pos_iff.2 (b i j (ne_of_mem_erase h)))
    Z1 i j (ne_of_mem_erase h).symm x (1/‖x i-x j‖ + Del + rf 3 (‖x i-x j‖^2)) (by rw [uk_e]; exact e.1) (by rw [uk_e]; /-> i : Fin 18;  x✝ : i ∈ univ;  j : Fin 18;  h : j ∈ univ.erase i;  e : 0 < u0 + rf 2 (‖x i - x j‖ ^ 2) ∧ 1 ≤ (u0 + rf 2 (‖x i - x j‖ ^ 2)) * (1 / ‖x i - x j‖ + Del + rf 3 (‖x i - x j‖ ^ 2))  ⊢ 1 ≤ (u0 + rf 2 (‖x i - x j‖ ^ 2)) * (1 / ‖x i - x j‖ + Del + rf 3 (‖x i - x j‖ ^ 2)) -/ exact e.2)
  --> B : ∑ i, ∑ i_1 ∈ univ.erase i, H.fn (Z i i_1) x ≤ ∑ i, ∑ i_1 ∈ univ.erase i, (1 / ‖x i - x i_1‖ + Del + rf 3 (‖x i - x i_1‖ ^ 2)) * H.fn ψ x ^ 2
  have A (i) : Vn (x i) * ψ x * ψ x + (nucs.map fun n => n.1/‖x i-n.2‖).sum * ψ x^2 ≤ (16*cinf 0+2*cinf 1) * ψ x^2 + ∑ n, (‖x i-nuc n‖^2)⁻¹ * (eps * chg n * ψ x^2) := by
    have k (w) (h : w < 2) (n) := mul_le_mul_of_nonneg_right (nuc_le F w h (norm_sub_pos_iff.2 (a i n))) (sq_nonneg (ψ x))
    --> k : ∀ w < 2, ∀ (n : Fin 4), 1 / ‖x i - nuc n‖ * H.fn ψ x ^ 2 ≤ (cinf w + rf w (‖x i - nuc n‖ ^ 2) + eps * (‖x i - nuc n‖ ^ 2)⁻¹) * H.fn ψ x ^ 2
    simp only [Vn_a F, nucs, List.map, List.sum_cons, List.sum_nil, Fin.sum_univ_four, chg, Matrix.cons_val]
    linear_combination 8 * k 0 (by omega) 0 + 8 * k 0 (by omega) 1 + k 1 (by omega) 2 + k 1 (by omega) 3
  have A := sum_le_sum (s := univ) fun i _ => A i
  --> A : ∑ i, (H.fn Vn (x i) * H.fn ψ x * H.fn ψ x + …) ≤ ∑ i, (… + …)
  simp only [← sum_mul, sum_add_distrib] at A B
  --> A : (∑ i, H.fn Vn (x i)) * H.fn ψ x * H.fn ψ x + (∑ i, …) * H.fn ψ x ^ 2 ≤ ((∑ i, 16) * cinf 0 + (∑ i, 2) * cinf 1) * H.fn ψ x ^ 2 + ∑ x_1, ∑ n, (‖x x_1 - nuc n‖ ^ 2)⁻¹ * (eps * chg n * H.fn ψ x ^ 2)
  --> B : … ≤ (∑ x_1, ∑ x_2 ∈ univ.erase x_1, 1 / ‖x x_1 - x x_2‖ + ∑ x, ∑ x ∈ univ.erase x, Del + ∑ x_1, ∑ x_2 ∈ univ.erase x_1, rf 3 (‖x x_1 - x x_2‖ ^ 2)) * H.fn ψ x ^ 2
  rw [pair_sum (fun i j => 1/‖x i-x j‖) fun _ _ => by rw [norm_sub_rev]] at B
  --> B : … ≤ (2 * ∑ i, ∑ j < i, 1 / ‖x i - x j‖ + ∑ x, ∑ x ∈ univ.erase x, Del + …) * H.fn ψ x ^ 2
  simp only [Pi.sub_apply, kinetic, hD, potential, Lo, H.add_a, H.sub_a, H.sum_a, H.smul_a, H.mul_a, mu_a, Fintype.sum_prod_type]
  simp only [sum_erase_eq_sub (mem_univ _), sum_sub_distrib, sum_add_distrib, sub_self, norm_zero, zero_pow two_ne_zero, sum_const, card_univ, Fintype.card_fin, nsmul_eq_mul, ← sum_div, ← mul_sum, ← sum_mul, ← pow_two, Nat.cast_ofNat] at A B K ⊢
  --> A : … ≤ (18 * 16 * cinf 0 + 18 * 2 * cinf 1) * H.fn ψ x ^ 2 + …
  --> B : ∑ x_1, ∑ i, H.fn (Z x_1 i) x - ∑ x_1, H.fn (Z x_1 x_1) x ≤ (2 * ∑ i, ∑ j < i, 1 / ‖x i - x j‖ + (18 * (18 * Del) - 18 * Del) + (∑ x_1, ∑ x_2, rf 3 (‖x x_1 - x x_2‖ ^ 2) - 18 * rf 3 0)) * H.fn ψ x ^ 2
  --> ⊢ (long)
  linear_combination A + B/2 + K/2
lemma Enn_e : nuclearRepulsion nucs = Enn := by
  simp [nuclearRepulsion, nucs, nuc, EuclideanSpace.norm_eq, Fin.sum_univ_three, Enn, coul, dd]
  norm_num1; /-> ⊢ 320000 / 13723 + (8 / √(82579349 / 25000000) + 8 / √(157104933 / 12500000)) + (8 / √(157104933 / 12500000) + 8 / √(82579349 / 25000000) + (√(101274913 / 5000000))⁻¹) = 320000 / 13723 + 16 / √(82579349 / 25000000) + 16 / √(157104933 / 12500000) + (√(101274913 / 5000000))⁻¹ -/ ring
theorem final (F : Facts) : Claim Numerics.bound := fun f a b c =>
  le_trans (mul_le_mul_of_nonneg_right (show _ - nuclearRepulsion nucs ≤ E0 by linarith [F.2.2.2.2.2.2.2.2.2.2.2.2.2.2.2.2.2.2.2.2.2.2.2.1.2, Enn_e]) (by positivity)) (energy F f a b c)
end HP
end

theorem main : Facts → Claim (-155.656) :=
  HP.final
```
